# B₂H₆ with six protons moving: bounds proved in Lean

## Problem

I want rigorous lower and upper bounds on the lowest energy, in hartree, of the following system. Start from the cluster B₂H₆, and replace its hydrogen nuclei by six protons, treated quantum mechanically like the 16 electrons and free to go anywhere. The other nuclei stay fixed. The lowest energy is the infimum of the spectrum, whether or not the particles stay together. The Hamiltonian is the nonrelativistic Coulomb one for point charges, with no other interaction. Energies include the repulsion of the fixed nuclei. The Lean file below gives their positions in bohr, and the masses in electron masses. Any total spin is allowed: the file shares identical particles evenly among their spin projections, which loses no energy level.

## Result

The exact value is between -99.8855 and -52.5343. The bounds differ by 47% of the size of the lower one.

## The claim in Lean 4

```lean
import Mathlib

open MeasureTheory

abbrev Space := EuclideanSpace ℝ (Fin 3)

/-- `N` quantum particles: their masses, their potential energy, and a condition on their wave function. -/
structure Particles (N : ℕ) where
  mass : Fin N → ℝ
  potential : (Fin N → Space) → ℝ
  Allowed : ((Fin N → Space) → ℝ) → Prop

def Particles.IsState {N : ℕ} (S : Particles N) (ψ : (Fin N → Space) → ℝ) : Prop :=
  ContDiff ℝ (⊤ : ℕ∞) ψ ∧ HasCompactSupport ψ ∧ S.Allowed ψ ∧ ∫ x, ψ x ^ 2 = 1

noncomputable def kinetic {N : ℕ} (mass : Fin N → ℝ) (ψ : (Fin N → Space) → ℝ)
    (x : Fin N → Space) : ℝ :=
  ∑ i, ∑ k, fderiv ℝ ψ x (Pi.single i (EuclideanSpace.single k 1)) ^ 2 / (2 * mass i)

noncomputable def Particles.energy {N : ℕ} (S : Particles N) (ψ : (Fin N → Space) → ℝ) : ℝ :=
  ∫ x, (kinetic S.mass ψ x + S.potential x * ψ x ^ 2)

noncomputable def Particles.groundEnergy {N : ℕ} (S : Particles N) : ℝ :=
  sInf (S.energy '' {ψ | S.IsState ψ})

/-- The Pauli principle for electrons, of which the first `up` have spin up and the rest spin down. -/
def Pauli {N : ℕ} (up : ℕ) (ψ : (Fin N → Space) → ℝ) : Prop :=
  ∀ i j : Fin N, i ≠ j → (i.val < up ↔ j.val < up) → ∀ x, ψ (x ∘ Equiv.swap i j) = -ψ x

/-- The Coulomb energy of electrons at `x`, among nuclei given as (charge, position). -/
noncomputable def coulomb {N : ℕ} (nuclei : List (ℝ × Space)) (x : Fin N → Space) : ℝ :=
  ∑ i, ((∑ j ∈ Finset.Iio i, 1 / ‖x i - x j‖) - (nuclei.map fun n => n.1 / ‖x i - n.2‖).sum)

/-- The Coulomb repulsion of the nuclei, with each pair counted once. -/
noncomputable def nuclearRepulsion : List (ℝ × Space) → ℝ
  | [] => 0
  | n :: rest => (rest.map fun m => n.1 * m.1 / ‖n.2 - m.2‖).sum + nuclearRepulsion rest

/-- `N` electrons, `up` of them with spin up, among fixed nuclei. -/
noncomputable def molecule (N up : ℕ) (nuclei : List (ℝ × Space)) : Particles N where
  mass _ := 1
  potential x := coulomb nuclei x + nuclearRepulsion nuclei
  Allowed := Pauli up

/-- The same particles, with a further condition on their wave function. -/
def Particles.restrict {N : ℕ} (S : Particles N) (P : ((Fin N → Space) → ℝ) → Prop) : Particles N :=
  { S with Allowed := fun ψ => S.Allowed ψ ∧ P ψ }

/-- The same particles, with `V` added to their potential energy. -/
def Particles.perturb {N : ℕ} (S : Particles N) (V : (Fin N → Space) → ℝ) : Particles N :=
  { S with potential := fun x => S.potential x + V x }

/-- The energy levels, by the min-max principle. They are counted from 0, with multiplicity. -/
noncomputable def Particles.level {N : ℕ} (S : Particles N) (k : ℕ) : ℝ :=
  sInf {E | ∃ ψ : Fin (k + 1) → (Fin N → Space) → ℝ, ∀ c : Fin (k + 1) → ℝ, ∑ a, c a ^ 2 = 1 →
    S.IsState (∑ a, c a • ψ a) ∧ S.energy (∑ a, c a • ψ a) ≤ E}

noncomputable def mean {N : ℕ} (f ψ : (Fin N → Space) → ℝ) : ℝ :=
  ∫ x, f x * ψ x ^ 2

/-- The value of `A` in the ground state, or its least value if there are several: the lower limit of
`A ψ` as the energy of `ψ` tends to the lowest. -/
noncomputable def Particles.groundValue {N : ℕ} (S : Particles N) (A : ((Fin N → Space) → ℝ) → ℝ) : ℝ :=
  sSup {a | ∃ ε > 0, ∀ ψ, S.IsState ψ → S.energy ψ ≤ S.groundEnergy + ε → a ≤ A ψ}

/-- Moving point charges, among any fixed nuclei. Particles with the same label are identical and have
the same spin projection. They are bosons if that label is in `bosons`, and otherwise fermions. -/
noncomputable def moving (N : ℕ) (mass charge : Fin N → ℝ) (label : Fin N → ℕ) (bosons : List ℕ)
    (fixed : List (ℝ × Space)) : Particles N where
  mass := mass
  potential x := (∑ i, ((∑ j ∈ Finset.Iio i, charge i * charge j / ‖x i - x j‖) +
    (fixed.map fun n => charge i * n.1 / ‖x i - n.2‖).sum)) + nuclearRepulsion fixed
  Allowed ψ := ∀ i j, i ≠ j → label i = label j →
    ∀ x, ψ (x ∘ Equiv.swap i j) = if label i ∈ bosons then ψ x else -ψ x

noncomputable def nuclei : List (ℝ × Space) :=
  [(5, !₂[0.004, 0, 2.831]), (5, !₂[-0.004, 0, -2.763])]

noncomputable def particles : Particles 22 :=
  moving 22
    (mass := ![1, 1, 1, 1, 1, 1, 1, 1, 1, 1, 1, 1, 1, 1, 1, 1, 1836.15267, 1836.15267, 1836.15267,
      1836.15267, 1836.15267, 1836.15267])
    (charge := ![-1, -1, -1, -1, -1, -1, -1, -1, -1, -1, -1, -1, -1, -1, -1, -1, 1, 1, 1, 1, 1, 1])
    (label := ![0, 0, 0, 0, 0, 0, 0, 0, 1, 1, 1, 1, 1, 1, 1, 1, 2, 2, 2, 3, 3, 3])
    (bosons := []) (fixed := nuclei)

noncomputable def quantity : ℝ :=
  particles.groundEnergy

def Claim (bound : ℝ) : Prop :=
  bound ≤ quantity
```

## Numerical facts

These assertions were checked in ball arithmetic. The proof assumes them, as the proposition `Facts` about exact real numbers, with their definitions in the namespace `Numerics`. A body of `...` stands for an array in the certificate.

```python
bits = 128
def dc(j: Nat, i: Nat) -> Real: ...
def dt(j: Nat, i: Nat) -> Real: ...
def dg(j: Nat, i: Nat) -> Real: ...
def sc(j: Nat, i: Nat) -> Real: ...
def kn(i: Nat) -> Real: ...
def ric(j: Nat, i: Nat) -> Real: ...
def dA(i: Nat) -> Real: ...
def nf(j: Nat, i: Nat) -> Real: ...
def par(i: Nat) -> Real: ...
def be(a: Nat) -> Real: ...
def bp(a: Nat, k: Nat) -> Real: ...
def bc(i: Nat, a: Nat) -> Real: ...
nK = 17
n0 = 240000
nT = 60000
n1 = 400000
n2 = 1500
nW = 9000
nS = 100
nB = 60
def ln(j: Nat) -> Nat:
    return nK if j < 2 else (28 if j < 5 else (9 if j < 7 else 3))
@table(8, 28)
def gc(j: Nat, i: Nat) -> Real:
    return abs(dc(j, i))
@table(8, 28)
def ge(j: Nat, i: Nat) -> Real:
    return abs(dt(j, i))
def gs(j: Nat, r: Real) -> Real:
    return sum(gc(j, i) * exp(-ge(j, i) * r**2) for i in range(ln(j)))
def gr(j: Nat, i: Nat) -> Real:
    return 0 if i == 0 else abs(dg(j, i))
def cap(r: Real) -> Real:
    return 1 / max(r, 0.00001)
def gi(s: Real) -> Real:
    return sqrt(pi / s)**3
def p5(x: Real) -> Real:
    return sqrt(max(x, 0))**5
# Lieb-Thirring
def geo(a: Real, q: Real, i: Nat) -> Real:
    return a * (q**i - 1)
def mul(p: Real) -> Real:
    return max(0, 1.000001 / (1 + p**5) - 0.000001)
mI = sum(mul(geo(1, 1.0001, i))**2 * (4 * pi / 3 * (geo(1, 1.0001, i + 1)**3 - geo(1, 1.0001, i)**3)) for i in range(nT))
assert geo(1, 1.0001, nT) > 20
nL = 400
@table(400)
def lk(j: Nat) -> Real:
    return 0.002 * 1.045**j
@table(400)
def lw(j: Nat) -> Real:
    return 0.055478 * lk(j)**2
def hi(p: Real) -> Real:
    return sum(lw(j) * (1 - mul(p / lk(j)))**2 for j in range(nL))
def pg(i: Nat) -> Real:
    return 0.0005 * 1.00032**i
assert all(hi(pg(i + 1)) < pg(i)**2 / 2 for i in range(nT))
assert sum(lw(j) for j in range(nL)) < pg(nT)**2 / 2
assert sum(lw(j) * 4 * 0.0005**8 / lk(j)**10 for j in range(nL)) < 0.5
def ug(i: Nat) -> Real:
    return 0.0002 * 1.00045**i
def lt(i: Nat, j: Nat) -> Real:
    return max(0, sqrt(sqrt(3.7089 * ug(i)) / lk(j))**3 - 1)
cL = abs(par(0))
assert all(ug(i + 1) - 0.0002 < sum(lw(j) * (lt(i, j) / (1 + lt(i, j))) for j in range(nL)) and sum(lw(j) * lt(i, j) * ((lk(j) / (2 * pi))**3 * mI) for j in range(nL)) < cL * p5(ug(i)) for i in range(nT))
assert ug(nT) > 100000000
# radial problem
def ramp(r: Real) -> Real:
    return min(1, max(0, r * 1000000 - 1))
def spl(j: Nat, r: Real) -> Real:
    return sum(sc(j, i) * max(min(kn(i), 2.75) - r, 0) for i in range(nS))
def lip(j: Nat, a: Real, b: Real) -> Real:
    return sum(abs(sc(j, i)) * (max(min(kn(i), 2.75) - a, 0) - max(min(kn(i), 2.75) - b, 0)) for i in range(nS))
def mn(a: Real, b: Real, x: Real) -> Real:
    return min(a * x, b * x)
def mx(a: Real, b: Real, x: Real) -> Real:
    return max(a * x, b * x)
def rs(j: Nat, r: Real) -> Real:
    return ramp(r) * spl(j, r)
@table(2, n0)
def rlo(j: Nat, i: Nat) -> Real:
    return mn(ramp(gr(0, i)), ramp(gr(0, i + 1)), spl(j, gr(0, i)) - lip(j, gr(0, i), gr(0, i + 1)))
@table(2, n0)
def rhi(j: Nat, i: Nat) -> Real:
    return mx(ramp(gr(0, i)), ramp(gr(0, i + 1)), spl(j, gr(0, i)) + lip(j, gr(0, i), gr(0, i + 1)))
def chi(r: Real) -> Real:
    return 1 - gs(7, r)
def cb(i: Nat) -> Real:
    return 1 - chi(gr(0, i + 1))**2
def ca(i: Nat) -> Real:
    return gr(0, i)**2 * cb(i) / 2
def cw(i: Nat) -> Real:
    return mx(gr(0, i)**2, gr(0, i + 1)**2, mx(cap(gr(0, i + 1)), cap(gr(0, i)), rhi(0, i)))
def sl(j: Nat, i: Nat) -> Real:
    return (ric(j, i + 1) - ric(j, i)) / (gr(0, i + 1) - gr(0, i))
def qa(i: Nat, k: Nat, u: Real) -> Real:
    return -cw(i) - sl(0, i) - 2 * ric(1, k) * u - ric(0, k)**2 / ca(i)
def qd(i: Nat, k: Nat, u: Real) -> Real:
    return qa(i, k, u) * (-sl(2, i) - ric(1, k)**2 / ca(i)) - (sl(1, i) + ric(2, k) * u + ric(0, k) * ric(1, k) / ca(i))**2
def uu(i: Nat, l: Nat) -> Real:
    return mn(gr(0, i)**2, gr(0, i + 1)**2, rlo(1, i)) if l == 0 else mx(gr(0, i)**2, gr(0, i + 1)**2, rhi(1, i))
assert chi(0) > 0.3 and gr(0, 1) < 0.000001 and gr(0, n0) > 2.797
assert all(gr(0, i) < gr(0, i + 1) for i in range(n0))
assert all(i == 0 or (ca(i) > 0 and qa(i, i + k, uu(i, l)) > 0 and qd(i, i + k, uu(i, l)) > 0 and sl(3, i) + ric(3, i + k)**2 / ca(i) + cw(i) < cb(i)) for i in range(n0) for k in range(2) for l in range(2))
assert ric(0, 1) <= 0 and ric(3, 1) <= 0 and ric(3, n0) > 0 and ric(0, n0) > 0 and ric(0, n0) * (ric(2, n0) + 1) > ric(1, n0)**2
uI = sum(max(abs(rlo(1, i)), abs(rhi(1, i)))**2 * (4 * pi / 3 * (gr(0, i + 1)**3 - gr(0, i)**3)) for i in range(n0))
# pointwise bounds
def glo(j: Nat, g: Nat, n: Nat, i: Nat) -> Real:
    return gs(j, gr(g, i + 1)) if i < n else 0
def clo(g: Nat, n: Nat, i: Nat) -> Real:
    return cap(gr(g, i + 1)) if i < n else 0
def vhi(i: Nat) -> Real:
    return sqrt(max(0, cap(gr(1, i)) - glo(0, 1, n1, i) - abs(par(1))))
assert all(gs(0, gr(1, i)) < clo(1, n1, i) + 0.00005 and vhi(i)**2 <= glo(2, 1, n1, i) and vhi(i)**3 <= glo(3, 1, n1, i) and vhi(i)**5 <= glo(4, 1, n1, i) for i in range(n1 + 1))
def lap(a: Real, b: Real) -> Real:
    return sum(gc(7, i) * (6 * ge(7, i) * exp(-ge(7, i) * b**2) - 4 * ge(7, i)**2 * b**2 * exp(-ge(7, i) * a**2)) for i in range(ln(7)))
def lapf(i: Nat) -> Real:
    return lap(gr(1, i), gr(1, i + 1)) if i < n1 else sum(gc(7, j) * (-8 * ge(7, j) * exp(-ge(7, j) * gr(1, i)**2 / 2)) for j in range(ln(7)))
mu = par(2)
cf = chi(2.797)
assert all((i < n1 and gr(1, i + 1) < 2.797) or (5 * cap(gr(1, i)) - glo(1, 1, n1, i)) / 0.99968 - min(0, lapf(i)) / 2 < mu for i in range(n1 + 1))
def gain(i: Nat) -> Real:
    return mn(cap(gr(0, i + 1)), cap(gr(0, i)), rlo(0, i)) + min(chi(gr(0, i)) * lap(gr(0, i), gr(0, i + 1)), chi(gr(0, i + 1)) * lap(gr(0, i), gr(0, i + 1))) / 2
@table(n0)
def yy(i: Nat) -> Real:
    return (5 * cap(gr(0, i)) - gs(1, gr(0, i + 1))) / 0.99968 - min(cf**2 * gain(i), 1 * gain(i)) - mu
@table(n0)
def yc(i: Nat) -> Real:
    return 2 * cL / (chi(gr(0, i)) * cf)**5
@table(7, n0)
def yg(j: Nat, i: Nat) -> Real:
    return gs(j, gr(0, i + 1))
@table(nW + 1)
def wg(k: Nat) -> Real:
    return geo(0.05, 1.00185, k)
@table(nW)
def w5(k: Nat) -> Real:
    return p5(wg(k))
def wd(i: Nat, a: Nat, b: Nat) -> Real:
    return abs(dA(i)) + yg(5, i) * wg(a) + (yg(6, i) + gc(6, 0)) * w5(a) - yc(i) * p5(yy(i) + wg(b) / 0.99968)
assert all(0 <= wd(i, 125 * a, 125 * a + 125) or all(0 <= wd(i, 125 * a + 25 * b, 125 * a + 25 * b + 25) or all(0 <= wd(i, 125 * a + 25 * b + 5 * c, 125 * a + 25 * b + 5 * c + 5) or all(0 <= wd(i, 125 * a + 25 * b + 5 * c + d, 125 * a + 25 * b + 5 * c + d + 1) for d in range(5)) for c in range(5)) for b in range(5)) for i in range(n0) for a in range(72))
assert all(yy(i) < 1000000 and (27 < i or (ge(2, i) > 0 and ge(4, i) > 0)) for i in range(n0))
assert wg(nW) > 600000 and cf > 0.9 and ge(6, 0) <= 0 and 2 * cL / (cf * cf)**5 * p5(1 / 0.99968) < 2 * gc(6, 0)
# proton pairs
def one(j: Nat, k: Nat, r: Real) -> Real:
    return sum(gc(j, a) * gc(k, b) * (gi(ge(j, a) + ge(k, b)) * exp(-(ge(j, a) * ge(k, b) / (ge(j, a) + ge(k, b))) * r**2)) for a in range(ln(j)) for b in range(ln(k)))
@table(n2 + 1, 9, 28, 28)
def tr(i: Nat, a: Nat, b: Nat, c: Nat) -> Real:
    return exp(-(ge(6, a) * (ge(3, b) + ge(2, c)) / (ge(6, a) + ge(3, b) + ge(2, c))) * gr(2, i)**2)
@table(n2 + 1, 9, 28, 28)
def td(i: Nat, a: Nat, b: Nat, c: Nat) -> Real:
    return gc(6, a) * gc(3, b) * gc(2, c) * gi(ge(6, a) + ge(3, b) + ge(2, c)) * exp(-(ge(3, b) * ge(2, c) / (ge(6, a) + ge(3, b) + ge(2, c))) * gr(3, i)**2)
@table(n2 + 1)
def j1(i: Nat) -> Real:
    return 5 * clo(2, n2, i) - gs(1, gr(2, i)) - one(5, 2, gr(2, i)) - one(6, 4, gr(2, i))
@table(n2 + 1, n2 + 1)
def j2(i: Nat, k: Nat) -> Real:
    return sum(td(k, a, b, c) * tr(i, a, b, c) for a in range(ln(6)) for b in range(ln(3)) for c in range(ln(2)))
assert all(nf(0, k) < j1(i) - 13.75 * j2(i, k) and ((i < n2 and gr(2, i + 1) < 2.797) or nf(1, k) < j1(i) - 13.75 * j2(i, k)) for i in range(n2 + 1) for k in range(n2 + 1))
assert all(nf(0, k) + nf(1, k) + 2.5 * (clo(3, n2, k) - gs(0, gr(3, k))) > -par(3) for k in range(n2 + 1))
# screening
def oB(j: Nat) -> Real:
    return 2 * ge(0, j) * ge(1, j) / (2 * ge(0, j) - ge(1, j))
def oS(j: Nat) -> Real:
    return gc(1, j)**2 * gi(2 * ge(0, j) + 2 * ge(0, j)) / gc(0, j) / gi(2 * ge(0, j) + oB(j))**2 * gi(oB(j) + oB(j)) * (1 + exp(-(oB(j) / 2) * 31.2929))
assert all(gc(0, j) > 0 and ge(1, j) > 0 and ge(1, j) < 2 * ge(0, j) for j in range(nK))
aI = sum(abs(dA(i)) * (4 * pi / 3 * (gr(0, i + 1)**3 - gr(0, i)**3)) for i in range(n0))
assert show(25 / 5.5941 - 11 * gs(0, 0) - sum(oS(j) for j in range(nK)) - 96 * abs(par(1)) - 0.006 - 16 * 0.99968 * (2 * mu + 0.0002) - 4 * (uI / (4 * pi)) - 2 * aI - 6 * par(3)) > -99.8855
# trial state
def ex(a: Nat) -> Real:
    return exp(be(a))
@table(nB, nB)
def ov(a: Nat, b: Nat) -> Real:
    return gi(ex(a) + ex(b)) * exp(-(ex(a) * ex(b) / (ex(a) + ex(b))) * sum((bp(a, k) - bp(b, k))**2 for k in range(3)))
@table(nB, nB, 3)
def cen(a: Nat, b: Nat, k: Nat) -> Real:
    return (ex(a) * bp(a, k) + ex(b) * bp(b, k)) / (ex(a) + ex(b))
def kin(a: Nat, b: Nat) -> Real:
    return ov(a, b) * sum(ex(a) * ex(b) / (ex(a) + ex(b)) + 2 * ex(a) * ex(b) * (cen(a, b, k) - bp(a, k)) * (cen(a, b, k) - bp(b, k)) for k in range(3))
def cou(p: Real, d: Real) -> Real:
    return 2 * sqrt(p) / sqrt(pi) * boys(0, p * d)
def nuc(n: Nat, k: Nat) -> Real:
    return (0.004 if k == 0 else (0 if k == 1 else 2.831)) if n == 0 else (-0.004 if k == 0 else (0 if k == 1 else -2.763))
def att(n: Nat, a: Nat, b: Nat) -> Real:
    return ov(a, b) * cou(ex(a) + ex(b), sum((cen(a, b, k) - nuc(n, k))**2 for k in range(3)))
@table(nB, nB, nB, nB)
def eri(a: Nat, b: Nat, c: Nat, d: Nat) -> Real:
    return ov(a, b) * ov(c, d) * cou((ex(a) + ex(b)) * (ex(c) + ex(d)) / (ex(a) + ex(b) + (ex(c) + ex(d))), sum((cen(a, b, k) - cen(c, d, k))**2 for k in range(3)))
def lab(i: Nat) -> Nat:
    return 0 if i < 8 else (1 if i < 16 else (2 if i < 19 else 3))
@table(23, 22, nB)
def gsm(k: Nat, i: Nat, a: Nat) -> Real:
    return bc(i, a) if k == 0 else (gsm(k - 1, i, a) - sum(gsm(k - 1, i, b) * gsm(k - 1, k - 1, c) * ov(b, c) for b in range(nB) for c in range(nB)) / sum(gsm(k - 1, k - 1, b) * gsm(k - 1, k - 1, c) * ov(b, c) for b in range(nB) for c in range(nB)) * gsm(k - 1, k - 1, a) if k - 1 < i and lab(i) == lab(k - 1) else gsm(k - 1, i, a))
@table(22)
def nrm(i: Nat) -> Real:
    return sum(gsm(i, i, b) * gsm(i, i, c) * ov(b, c) for b in range(nB) for c in range(nB))
@table(22, nB)
def co(i: Nat, a: Nat) -> Real:
    return gsm(i, i, a) / sqrt(nrm(i))
def two(i: Nat, j: Nat, k: Nat, l: Nat) -> Real:
    return sum(co(i, a) * co(j, b) * sum(co(k, c) * co(l, d) * eri(a, b, c, d) for c in range(nB) for d in range(nB)) for a in range(nB) for b in range(nB))
@table(22, nB, nB)
def tj(j: Nat, a: Nat, b: Nat) -> Real:
    return sum(co(j, c) * co(j, d) * eri(a, b, c, d) for c in range(nB) for d in range(nB))
@table(22, 22)
def cjj(i: Nat, j: Nat) -> Real:
    return sum(co(i, a) * co(i, b) * tj(j, a, b) for a in range(nB) for b in range(nB))
def chg(i: Nat) -> Real:
    return -1 if i < 16 else 1
def mas(i: Nat) -> Real:
    return 1 if i < 16 else 1836.15267
def ok(i: Nat) -> Real:
    return sum(co(i, a) * co(i, b) * kin(a, b) for a in range(nB) for b in range(nB))
def oa(n: Nat, i: Nat) -> Real:
    return sum(co(i, a) * co(i, b) * att(n, a, b) for a in range(nB) for b in range(nB))
assert all(nrm(i) > 0 for i in range(22))
assert show(sum(ok(i) / mas(i) + chg(i) * 5 * (oa(0, i) + oa(1, i)) + sum(chg(i) * chg(j) * (cjj(i, j) - (two(i, j, j, i) if lab(i) == lab(j) else 0)) for j in range(i)) for i in range(22)) + 25 / 5.594) < -52.5343
```

The certificate's arrays, by value or by size: dc: 8 × 28; dt: 8 × 28; dg: 4 × 400001; sc: 2 × 100; kn: 100; ric: 4 × 240001; dA: 240000; nf: 2 × 1501; par = [0.03838574122952712, 0.0007511718583861909, 0.003501055308601715, 0.800406211621929]; be: 60; bp: 60 × 3; bc: 22 × 60.

The calls to `show` printed:

```text
[-99.88545177024498478829829 +/- 2.12e-24]
[-52.53434176631200979827304 +/- 2.60e-8]
```

## Proof

Comments that start with `-->` or `/->` are Lean's own output: what is new in the first goal and its hypotheses before the next tactic, apart from very long entries. In them, … is a subterm that hasn't changed since that goal or hypothesis was last shown.

```lean
noncomputable section
open MeasureTheory Real Numerics Finset
set_option maxHeartbeats 1000000
section
variable {E : Type} [NormedAddCommGroup E] [NormedSpace ℝ E]
def Sm (f : E → ℝ) := ContDiff ℝ (⊤:ℕ∞) f ∧ HasCompactSupport f
lemma Sm.c {f : E → ℝ} (h : Sm f) : Continuous f := h.1.continuous
lemma Sm.df {f : E → ℝ} (h : Sm f) : Differentiable ℝ f := h.1.differentiable (by simp)
lemma Sm.d {f : E → ℝ} (h : Sm f) (v : E) : Sm (fun x => fderiv ℝ f x v) :=
  ⟨(h.1.fderiv_right (by simp)).clm_apply contDiff_const, h.2.fderiv_apply ℝ v⟩
lemma Sm.m {f g : E → ℝ} (h : Sm f) (k : ContDiff ℝ (⊤:ℕ∞) g) : Sm (fun x => g x * f x) := ⟨k.mul h.1,h.2.mul_left⟩
variable [MeasurableSpace E] [OpensMeasurableSpace E] {μ : Measure E} [IsFiniteMeasureOnCompacts μ]
lemma Sm.i {f g : E → ℝ} (h : Sm f) (k : Continuous g) : Integrable (fun x => g x * f x) μ :=
  (k.mul h.c).integrable_of_hasCompactSupport h.2.mul_left
lemma Sm.w {f g : E → ℝ} (h : Sm f) (k : Continuous g) : Integrable (fun x => g x * f x^2) μ := by
  simpa [sq,mul_assoc] using h.i (μ:=μ) (k.mul h.c)
lemma Sm.s {f : E → ℝ} (h : Sm f) : Integrable (fun x => f x^2) μ := by
  simpa [sq] using h.i (μ:=μ) h.c
end
def HI {X : Type} [MeasureSpace X] (f : X → ℝ) (a : ℝ) := Integrable f ∧ ∫ x, f x = a
section
variable {X : Type} [MeasureSpace X] {f g : X → ℝ} {a b : ℝ}
lemma HI.of (h : Integrable f) : HI f (∫ x, f x) := ⟨h,rfl⟩
lemma HI.add (h : HI f a) (k : HI g b) : HI (fun x => f x+g x) (a+b) := ⟨h.1.add k.1,by rw [integral_add h.1 k.1,h.2,k.2]⟩
lemma HI.sub (h : HI f a) (k : HI g b) : HI (fun x => f x-g x) (a-b) := ⟨h.1.sub k.1,by rw [integral_sub h.1 k.1,h.2,k.2]⟩
lemma HI.mul (h : HI f a) (c : ℝ) : HI (fun x => c*f x) (c*a) := ⟨h.1.const_mul c,by rw [integral_const_mul,h.2]⟩
lemma HI.sum {ι : Type} (s : Finset ι) {f : ι → X → ℝ} {a : ι → ℝ} (h : ∀ i ∈ s, HI (f i) (a i)) : HI (fun x => ∑ i ∈ s, f i x) (∑ i ∈ s, a i) := …  -- left out, as it's much like another proof
lemma HI.cg (h : HI f a) (k : ∀ x, f x=g x) (e : a=b) : HI g b := by rwa [←funext k,←e]
lemma HI.le (h : HI f a) (k : HI g b) (e : ∀ x, f x≤g x) : a≤b := by rw [←h.2,←k.2]; exact integral_mono h.1 k.1 e
lemma HI.nn (h : HI f a) (e : ∀ x, 0≤f x) : 0≤a := by rw [←h.2]; exact integral_nonneg e
end
def ee (k : Fin 3) : Space := EuclideanSpace.single k 1
def G2 (f : Space → ℝ) (x : Space) := ∑ k, fderiv ℝ f x (ee k)^2
lemma G2c {f} (h : Sm f) : Continuous (G2 f) := continuous_finset_sum _ fun k _ => (h.d _).c.pow 2
lemma G2w {f g : Space → ℝ} (h : Sm f) (k : Continuous g) : Integrable (fun x => g x*G2 f x) := by
  simp only [G2,mul_sum]; /-> ⊢ Integrable (fun x => ∑ i, g x * (fderiv ℝ f x) (ee i) ^ 2) volume -/ exact integrable_finset_sum _ fun _ _ => (h.d _).w k
lemma G2i {f} (h : Sm f) : Integrable (G2 f) := integrable_finset_sum _ fun _ _ => (h.d _).s
lemma nsq (x : Space) : ‖x‖^2=∑ k, x k^2 := by simp [EuclideanSpace.norm_sq_eq]
lemma cover (g : ℕ → ℝ) (n : ℕ) {r : ℝ} (h : g 0≤r) (k : r<g n) : ∃ i<n, g i≤r ∧ r<g (i+1) := by
  induction n with
  | zero => linarith
  | succ n ih =>
    by_cases e : r<g n
    · obtain ⟨i,a,b⟩ := ih e; exact ⟨i,by omega,b⟩
    · exact ⟨n,by omega,not_lt.1 e,k⟩
lemma ballI {r : ℝ} (h : 0≤r) : HI (fun x : Space => if ‖x‖<r then 1 else 0) (4*π/3*r^3) := by
  have : HI ((Metric.ball (0:Space) r).indicator fun _ => 1) (4*π/3*r^3) := by
    refine ⟨(integrable_indicator_iff measurableSet_ball).2 (integrableOn_const measure_ball_lt_top.ne),?_⟩
    --> ⊢ ∫ (x : Space), (Metric.ball 0 r).indicator (fun x => 1) x = 4 * π / 3 * r ^ 3
    rw [integral_indicator_const _ measurableSet_ball,Measure.real,EuclideanSpace.volume_ball_fin_three,ENNReal.toReal_mul,ENNReal.toReal_pow,ENNReal.toReal_ofReal h,ENNReal.toReal_ofReal (by positivity)]
    --> ⊢ (r ^ 3 * (π * 4 / 3)) • 1 = 4 * π / 3 * r ^ 3
    simp; /-> ⊢ r ^ 3 * (π * 4 / 3) = 4 * π / 3 * r ^ 3 -/ ring
  --> this : HI ((Metric.ball 0 r).indicator fun x => 1) (4 * π / 3 * r ^ 3)
  exact this.cg (by simp [Set.indicator]) rfl
lemma stepI (g a : ℕ → ℝ) (n : ℕ) (h : ∀ i, 0≤g i) (m : ∀ i<n, g i≤g (i+1)) (p : ∀ i, 0≤a i) :
    ∃ A : Space → ℝ, HI A (∑ i ∈ range n, a i*(4*π/3*(g (i+1)^3-g i^3))) ∧ (∀ x, 0≤A x) ∧ ∀ x, ∀ i<n, g i≤‖x‖ → ‖x‖<g (i+1) → a i≤A x := by
  have q (x : Space) : ∀ i ∈ range n, 0≤a i*((if ‖x‖<g (i+1) then 1 else 0)-(if ‖x‖<g i then 1 else 0)) := fun i k => by
    --> x : Space;  i : ℕ;  k : i ∈ range n
    --> ⊢ 0 ≤ a i * ((if ‖x‖ < g (i + 1) then 1 else 0) - if ‖x‖ < g i then 1 else 0)
    have := m i (mem_range.1 k); have := p i; /-> this✝ : g i ≤ g (i + 1);  this : 0 ≤ a i -/ split_ifs <;> linarith
  refine ⟨_,HI.sum _ fun i _ => (((ballI (h (i+1))).sub (ballI (h i))).mul (a i)).cg (fun _ => rfl) (by ring),fun x => sum_nonneg (q x),fun x i k u v => ?_⟩
  --> x : Space;  i : ℕ;  k : i < n;  u : g i ≤ ‖x‖;  v : ‖x‖ < g (i + 1)
  --> ⊢ a i ≤ ∑ i ∈ range n, a i * ((if ‖x‖ < g (i + 1) then 1 else 0) - if ‖x‖ < g i then 1 else 0)
  refine le_trans ?_ (single_le_sum (q x) (mem_range.2 k)); /-> ⊢ a i ≤ a i * ((if ‖x‖ < g (i + 1) then 1 else 0) - if ‖x‖ < g i then 1 else 0) -/ simp [v,u.not_gt]
lemma gc0 (j i) : 0≤gc j i := abs_nonneg _
lemma ge0 (j i) : 0≤ge j i := abs_nonneg _
lemma gr0 (j i) : 0≤gr j i := by unfold gr; /-> ⊢ 0 ≤ if i = 0 then 0 else |dg j i| -/ split_ifs <;> simp
lemma grz (j) : gr j 0=0 := by simp [gr]
lemma gs0 (j r) : 0≤gs j r := sum_nonneg fun i _ => mul_nonneg (gc0 _ _) (exp_pos _).le
lemma exA {t a b : ℝ} (p : 0≤t) (h : 0≤a) (k : a≤b) : exp (-t*b^2)≤exp (-t*a^2) := by
  simp only [neg_mul]; gcongr
lemma gsA (j) {a b : ℝ} (h : 0≤a) (k : a≤b) : gs j b≤gs j a :=
  sum_le_sum fun i _ => mul_le_mul_of_nonneg_left (exA (ge0 _ _) h k) (gc0 _ _)
lemma cap0 (r) : 0<cap r := by unfold cap; /-> ⊢ 0 < 1 / max r 1e-5 -/ positivity
lemma capA {a b : ℝ} (k : a≤b) : cap b≤cap a := by unfold cap; gcongr
@[fun_prop] lemma gsC (j) : Continuous (gs j) := by unfold gs; /-> ⊢ Continuous fun r => ∑ i ∈ range (ln j), gc j i * rexp (-ge j i * r ^ 2) -/ fun_prop
@[fun_prop] lemma capC : Continuous cap := by unfold cap; exact Continuous.div (by fun_prop) (by fun_prop) fun x => by positivity
@[fun_prop] lemma chiC : Continuous chi := by unfold chi; /-> ⊢ Continuous fun r => 1 - gs 7 r -/ fun_prop
@[fun_prop] lemma rsC (j) : Continuous (rs j) := by unfold rs ramp spl; /-> ⊢ Continuous fun r => min 1 (max 0 (r * 1000000 - 1)) * ∑ i ∈ range nS, sc j i * max (min (kn i) 2.75 - r) 0 -/ fun_prop
lemma p50 (x) : 0≤p5 x := by unfold p5; /-> ⊢ 0 ≤ √(max x 0) ^ 5 -/ positivity
lemma p5M {a b : ℝ} (h : a≤b) : p5 a≤p5 b := by unfold p5; /-> ⊢ √(max a 0) ^ 5 ≤ √(max b 0) ^ 5 -/ gcongr
lemma gi0 (x) : 0≤gi x := by unfold gi; positivity
lemma giP {x} (h : 0<x) : 0<gi x := by unfold gi; positivity
lemma cell (g n : ℕ) {r : ℝ} (h : 0≤r) : ∃ i<n+1, gr g i≤r ∧ (i<n → r≤gr g (i+1)) ∧ clo g n i≤cap r ∧ ∀ j, glo j g n i≤gs j r := by
  by_cases e : r<gr g n
  --> e : r < gr g n
  · obtain ⟨i,a,b,c⟩ := cover (gr g) n (by rwa [grz]) e
    --> i : ℕ;  a : i < n;  b : gr g i ≤ r;  c : r < gr g (i + 1)
    exact ⟨i,by omega,b,fun _ => c.le,by simp [clo,a,capA c.le],fun j => by simp [glo,a,gsA j h c.le]⟩
  --> e : ¬r < gr g n
  · exact ⟨n,by omega,not_lt.1 e,by simp,by simp [clo,(cap0 r).le],by simp [glo,gs0]⟩
def ga (a : ℝ) (A x : Space) := exp (-a*‖x-A‖^2)
lemma prodI {f : Fin 3 → ℝ → ℝ} {a : Fin 3 → ℝ} (h : ∀ k, HI (f k) (a k)) : HI (fun x : Space => ∏ k, f k (x k)) (∏ k, a k) := by
  have m := EuclideanSpace.volume_preserving_symm_measurableEquiv_toLp (Fin 3)
  refine ⟨m.integrable_comp_of_integrable (Integrable.fintype_prod fun k => (h k).1),?_⟩
  refine (m.integral_comp' (fun x => ∏ k, f k (x k))).trans ?_
  rw [integral_fintype_prod_volume_eq_prod]; simp only [(h _).2]
lemma HI.sh {f : Space → ℝ} {a} (h : HI f a) (A : Space) : HI (fun x => f (x-A)) a := ⟨h.1.comp_sub_right A,by rw [integral_sub_right_eq_self,h.2]⟩
lemma g0I {a : ℝ} (h : 0<a) : HI (fun x : ℝ => exp (-a*x^2)) √(π/a) := ⟨integrable_exp_neg_mul_sq h,integral_gaussian a⟩
lemma ga1 {a : ℝ} (h : 0<a) (A) : HI (ga a A) (gi a) :=
  ((prodI fun _ => g0I h).sh A).cg (fun x => by rw [ga,nsq,mul_sum,exp_sum]) (by simp only [gi,prod_const,card_univ,Fintype.card_fin])
def ctr (a b : ℝ) (A B : Space) : Space := (a+b)⁻¹ • (a • A+b • B)
lemma gaM {a b : ℝ} (h : 0<a+b) (A B x) : ga a A x*ga b B x=exp (-(a*b/(a+b))*‖A-B‖^2)*ga (a+b) (ctr a b A B) x := …  -- left out, as it's much like another proof
lemma ga2 {a b : ℝ} (h : 0<a+b) (A B) : HI (fun x => ga a A x*ga b B x) (gi (a+b)*exp (-(a*b/(a+b))*‖B-A‖^2)) :=
  ((ga1 h _).mul _).cg (fun x => (gaM h A B x).symm) (by rw [norm_sub_rev]; /-> ⊢ rexp (-(a * b / (a + b)) * ‖B - A‖ ^ 2) * gi (a + b) = gi (a + b) * rexp (-(a * b / (a + b)) * ‖B - A‖ ^ 2) -/ ring)
lemma ga3 {a b c : ℝ} (h : 0<a+b+c) (A B C) : HI (fun x => ga a A x*ga b B x*ga c C x) (gi (a+b+c)*exp (-(a*b*‖B-A‖^2+a*c*‖C-A‖^2+b*c*‖B-C‖^2)/(a+b+c))) := by
  refine ((ga1 h ((a+b+c)⁻¹ • (a • A+b • B+c • C))).mul _).cg (fun x => ?_) (mul_comm _ _)
  --> x : Space
  --> ⊢ … * ga (a + b + c) ((a + b + c)⁻¹ • (a • A + b • B + c • C)) x = ga a A x * ga b B x * ga c C x
  simp only [ga,←exp_add,nsq,Fin.sum_univ_three,PiLp.sub_apply,PiLp.add_apply,PiLp.smul_apply,smul_eq_mul]; congr 1; field_simp; ring
def Numerics.Facts.f0 (F : Facts) := F.1
def Numerics.Facts.f1 (F : Facts) := F.2.1
def Numerics.Facts.f2 (F : Facts) := F.2.2.1
def Numerics.Facts.f3 (F : Facts) := F.2.2.2.1
def Numerics.Facts.f4 (F : Facts) := F.2.2.2.2.1
def Numerics.Facts.f5 (F : Facts) := F.2.2.2.2.2.1
def Numerics.Facts.f6 (F : Facts) := F.2.2.2.2.2.2.1
def Numerics.Facts.f7 (F : Facts) := F.2.2.2.2.2.2.2.1
def Numerics.Facts.f8 (F : Facts) := F.2.2.2.2.2.2.2.2.1
def Numerics.Facts.f9 (F : Facts) := F.2.2.2.2.2.2.2.2.2.1
def Numerics.Facts.f10 (F : Facts) := F.2.2.2.2.2.2.2.2.2.2.1
def Numerics.Facts.f11 (F : Facts) := F.2.2.2.2.2.2.2.2.2.2.2.1
def Numerics.Facts.f12 (F : Facts) := F.2.2.2.2.2.2.2.2.2.2.2.2.1
def Numerics.Facts.f13 (F : Facts) := F.2.2.2.2.2.2.2.2.2.2.2.2.2.1
def Numerics.Facts.f14 (F : Facts) := F.2.2.2.2.2.2.2.2.2.2.2.2.2.2.1
def Numerics.Facts.f15 (F : Facts) := F.2.2.2.2.2.2.2.2.2.2.2.2.2.2.2.1
def Numerics.Facts.f16 (F : Facts) := F.2.2.2.2.2.2.2.2.2.2.2.2.2.2.2.2.1
def Numerics.Facts.f17 (F : Facts) := F.2.2.2.2.2.2.2.2.2.2.2.2.2.2.2.2.2.1
def Numerics.Facts.f18 (F : Facts) := F.2.2.2.2.2.2.2.2.2.2.2.2.2.2.2.2.2.2.1
def Numerics.Facts.f19 (F : Facts) := F.2.2.2.2.2.2.2.2.2.2.2.2.2.2.2.2.2.2.2.1
def Numerics.Facts.f20 (F : Facts) := F.2.2.2.2.2.2.2.2.2.2.2.2.2.2.2.2.2.2.2.2.1
end
noncomputable section
open MeasureTheory Real Numerics Finset
set_option maxHeartbeats 1000000
open FourierTransform SchwartzMap
lemma fflip {u v : Space → ℂ} (h : Integrable u) (k : Integrable v) : ∫ x, 𝓕 u x*v x=∫ x, u x*𝓕 v x := by
  have := VectorFourier.integral_fourierIntegral_smul_eq_flip (L:=innerₗ Space) Real.continuous_fourierChar continuous_inner h k
  rw [flip_innerₗ] at this; exact this
lemma l2n (u : Lp ℂ 2 (volume : Measure Space)) : ∫ x, ‖u x‖^2=‖u‖^2 := by
  rw [←real_inner_self_eq_norm_sq u,L2.inner_def]; /-> ⊢ ∫ (x : Space), ‖↑↑u x‖ ^ 2 = ∫ (a : Space), inner ℝ (↑↑u a) (↑↑u a) -/ simp only [real_inner_self_eq_norm_sq]
lemma planch {u : Space → ℂ} {a} (h : Integrable u) (k : HI (fun x => ‖u x‖^2) a) : HI (fun x => ‖𝓕 u x‖^2) a := by
  have m := (memLp_two_iff_integrable_sq_norm h.1).2 k.1
  --> m : MemLp u 2 volume
  have c : Continuous (𝓕 u) := VectorFourier.fourierIntegral_continuous Real.continuous_fourierChar continuous_inner h
  have e : ∀ᵐ x, (𝓕 (m.toLp u) : Lp ℂ 2 _) x=𝓕 u x := by
    refine ae_eq_of_integral_contDiff_smul_eq ((Lp.memLp _).locallyIntegrable (by norm_num)) c.locallyIntegrable fun g d s => ?_
    --> g : Space → ℝ;  d : ContDiff ℝ (↑⊤) g;  s : HasCompactSupport g
    --> ⊢ ∫ (x : Space), g x • ↑↑(𝓕 (MemLp.toLp u m)) x = ∫ (x : Space), g x • 𝓕 u x
    let G : 𝓢(Space,ℂ) := (s.comp_left Complex.ofReal_zero).toSchwartzMap (Complex.ofRealCLM.contDiff.comp d)
    have t := congrArg (fun T : 𝓢'(Space,ℂ) => T G) (Lp.fourier_toTemperedDistribution_eq (m.toLp u))
    --> t : (𝓕 (Lp.toTemperedDistribution (MemLp.toLp u m))) G = (Lp.toTemperedDistribution (𝓕 (MemLp.toLp u m))) G
    simp only [TemperedDistribution.fourier_apply,Lp.toTemperedDistribution_apply,smul_eq_mul] at t
    --> t : ∫ (x : Space), (𝓕 G) x * ↑↑(MemLp.toLp u m) x = ∫ (x : Space), G x * ↑↑(𝓕 (MemLp.toLp u m)) x
    simp only [Complex.real_smul]
    --> ⊢ ∫ (x : Space), ↑(g x) * ↑↑(𝓕 (MemLp.toLp u m)) x = ∫ (x : Space), ↑(g x) * 𝓕 u x
    refine t.symm.trans (Eq.trans ?_ (fflip G.integrable h))
    --> ⊢ ∫ (x : Space), (𝓕 G) x * ↑↑(MemLp.toLp u m) x = ∫ (x : Space), 𝓕 (fun x => ↑(g x)) x * u x
    apply integral_congr_ae; filter_upwards [m.coeFn_toLp] with x e; rw [e]; /-> x : Space;  e : ↑↑(MemLp.toLp u m) x = u x  ⊢ (𝓕 G) x * u x = 𝓕 (fun x => ↑(g x)) x * u x -/ rfl
  --> e : ∀ᵐ (x : Space), ↑↑(𝓕 (MemLp.toLp u m)) x = 𝓕 u x
  refine ⟨(memLp_two_iff_integrable_sq_norm c.aestronglyMeasurable).1 ((Lp.memLp _).ae_eq e),?_⟩
  --> ⊢ ∫ (x : Space), (fun x => ‖𝓕 u x‖ ^ 2) x = a
  have t := l2n (𝓕 (m.toLp u))
  --> t : ∫ (x : Space), ‖↑↑(𝓕 (MemLp.toLp u m)) x‖ ^ 2 = ‖𝓕 (MemLp.toLp u m)‖ ^ 2
  rw [Lp.norm_fourier_eq,←l2n] at t
  --> t : ∫ (x : Space), ‖↑↑(𝓕 (MemLp.toLp u m)) x‖ ^ 2 = ∫ (x : Space), ‖↑↑(MemLp.toLp u m) x‖ ^ 2
  rw [←k.2]; refine Eq.trans ?_ (t.trans ?_) <;> apply integral_congr_ae
  --> ⊢ (fun x => ‖𝓕 u x‖ ^ 2) =ᵐ[volume] fun a => ‖↑↑(𝓕 (MemLp.toLp u m)) a‖ ^ 2
  · filter_upwards [e] with x e; /-> x : Space;  e : ↑↑(𝓕 (MemLp.toLp u m)) x = 𝓕 u x  ⊢ ‖𝓕 u x‖ ^ 2 = ‖↑↑(𝓕 (MemLp.toLp u m)) x‖ ^ 2 -/ rw [e]
  --> ⊢ (fun a => ‖↑↑(MemLp.toLp u m) a‖ ^ 2) =ᵐ[volume] fun x => ‖u x‖ ^ 2
  · filter_upwards [m.coeFn_toLp] with x e; /-> x : Space;  e : ↑↑(MemLp.toLp u m) x = u x  ⊢ ‖↑↑(MemLp.toLp u m) x‖ ^ 2 = ‖u x‖ ^ 2 -/ rw [e]
def Sm.S {f : Space → ℝ} (h : Sm f) : 𝓢(Space,ℂ) := (h.2.comp_left Complex.ofReal_zero).toSchwartzMap (Complex.ofRealCLM.contDiff.comp h.1)
lemma schI (G : 𝓢(Space,ℂ)) : Integrable (fun x => ‖G x‖^2) := (memLp_two_iff_integrable_sq_norm G.continuous.aestronglyMeasurable).1 (G.memLp 2 _)
open LineDeriv in
lemma kinF {f} (h : Sm f) : HI (fun p : Space => (2*π*‖p‖)^2*‖𝓕 h.S p‖^2) (∫ x, G2 f x) := by
  refine (HI.sum univ fun k _ => HI.of (schI (𝓕 (∂_{ee k} h.S)))).cg (fun p => ?_) ?_
  --> p : Space  ⊢ ∑ i, ‖(𝓕 (∂_{ee i} h.S)) p‖ ^ 2 = (2 * π * ‖p‖) ^ 2 * ‖(𝓕 h.S) p‖ ^ 2
  · rw [mul_pow,nsq,mul_sum,sum_mul]; refine sum_congr rfl fun k _ => ?_
    --> k : Fin 3;  x✝ : k ∈ univ
    --> ⊢ ‖(𝓕 (∂_{ee k} h.S)) p‖ ^ 2 = (2 * π) ^ 2 * p.ofLp k ^ 2 * ‖(𝓕 h.S) p‖ ^ 2
    have : (inner ℝ · (ee k)).HasTemperateGrowth := by fun_prop
    rw [SchwartzMap.fourier_lineDerivOp_eq,SchwartzMap.smul_apply,smulLeftCLM_apply_apply this]
    --> ⊢ ‖(2 * ↑π * Complex.I) • inner ℝ p (ee k) • (𝓕 h.S) p‖ ^ 2 = (2 * π) ^ 2 * p.ofLp k ^ 2 * ‖(𝓕 h.S) p‖ ^ 2
    simp [ee,EuclideanSpace.inner_single_right,mul_pow]; /-> ⊢ 2 ^ 2 * π ^ 2 * (p.ofLp k ^ 2 * ‖(𝓕 h.S) p‖ ^ 2) = 2 ^ 2 * π ^ 2 * p.ofLp k ^ 2 * ‖(𝓕 h.S) p‖ ^ 2 -/ ring
  --> ⊢ ∑ i, ∫ (x : Space), ‖(𝓕 (∂_{ee i} h.S)) x‖ ^ 2 = ∫ (x : Space), G2 f x
  · unfold G2; rw [integral_finset_sum _ fun k _ => (h.d _).s]; refine sum_congr rfl fun k _ => ?_
    --> k : Fin 3;  x✝ : k ∈ univ
    --> ⊢ ∫ (x : Space), ‖(𝓕 (∂_{ee k} h.S)) x‖ ^ 2 = ∫ (a : Space), (fderiv ℝ f a) (ee k) ^ 2 ∂volume
    rw [integral_norm_sq_fourier]; congr 1; ext x
    --> x : Space  ⊢ ‖(∂_{ee k} h.S) x‖ ^ 2 = (fderiv ℝ f x) (ee k) ^ 2
    have : HasFDerivAt h.S _ x := Complex.ofRealCLM.hasFDerivAt.comp x (h.df x).hasFDerivAt
    --> this : HasFDerivAt (⇑h.S) (Complex.ofRealCLM ∘SL fderiv ℝ f x) x
    rw [lineDerivOp_apply_eq_fderiv,this.fderiv]; /-> ⊢ ‖(Complex.ofRealCLM ∘SL fderiv ℝ f x) (ee k)‖ ^ 2 = (fderiv ℝ f x) (ee k) ^ 2 -/ simp
lemma reI {v : Space → ℂ} {a} (c : Continuous v) (h : HI (fun x => ‖v x‖^2) a) : ∃ b≤a, HI (fun x => (v x).re^2) b := by
  have l (x) : (v x).re^2≤‖v x‖^2 := by rw [sq_le_sq,abs_norm]; /-> ⊢ |(v x).re| ≤ ‖v x‖ -/ exact Complex.abs_re_le_norm _
  have i : Integrable (fun x => (v x).re^2) := h.1.mono' (by fun_prop) (.of_forall fun x => by simpa using l x)
  exact ⟨_,(HI.of i).le h l,.of i⟩
lemma lowpass (m : Space → ℝ) (c : Continuous m) (s : HasCompactSupport m) (b : ∀ p, |1-m p|≤1) :
    ∃ g : Space → ℝ, Continuous g ∧ (∃ a≤∫ p, m p^2, HI (fun x => g x^2) a) ∧ ∀ f (h : Sm f),
      Integrable (fun p => (1-m p)^2*‖𝓕 h.S p‖^2) ∧ ∃ a≤∫ p, (1-m p)^2*‖𝓕 h.S p‖^2, HI (fun x => (f x-∫ y, g (y-x)*f y)^2) a := by
  let u : Space → ℂ := fun p => m p
  have i : Integrable u := (c.integrable_of_hasCompactSupport s).ofReal
  have C {u : Space → ℂ} (h : Integrable u) : Continuous (𝓕 u) := VectorFourier.fourierIntegral_continuous Real.continuous_fourierChar continuous_inner h
  have cu := C i
  --> cu : Continuous (𝓕 u)
  refine ⟨fun x => (𝓕 u x).re,by fun_prop,reI cu (planch i ?_),fun f h => ?_⟩
  --> ⊢ HI (fun x => ‖u x‖ ^ 2) (∫ (p : Space), m p ^ 2)
  · exact (HI.of ((c.mul c).integrable_of_hasCompactSupport s.mul_left)).cg (by simp [u,sq]) (by simp [sq])
  --> f : Space → ℝ;  h : Sm f
  --> ⊢ … ∧ ∃ a ≤ …, HI (fun x => (f x - ∫ (y : Space), (fun x => (𝓕 u x).re) (y - x) * f y) ^ 2) a
  have j : Integrable (fun p => (1-m p)^2*‖𝓕 h.S p‖^2) := (schI _).bdd_mul (c:=1) (by fun_prop) (.of_forall fun p => by simpa using b p)
  let v : Space → ℂ := fun p => ((1-m p:ℝ):ℂ)*𝓕 h.S p
  have iv : Integrable v := (𝓕 h.S).integrable.bdd_mul (c:=1) (by fun_prop) (.of_forall fun p => by rw [Complex.norm_real]; /-> p : Space  ⊢ ‖1 - m p‖ ≤ 1 -/ exact b p)
  have P := planch iv ((HI.of j).cg (fun p => by simp only [v,norm_mul,mul_pow,Complex.norm_real,norm_eq_abs,sq_abs]) rfl)
  --> P : HI (fun x => ‖𝓕 v x‖ ^ 2) (∫ (x : Space), (1 - m x) ^ 2 * ‖(𝓕 h.S) x‖ ^ 2)
  obtain ⟨a,l,H⟩ := reI (C iv) P
  --> a : ℝ;  l : a ≤ ∫ (x : Space), (1 - m x) ^ 2 * ‖(𝓕 h.S) x‖ ^ 2;  H : HI (fun x => (𝓕 v x).re ^ 2) a
  refine ⟨j,a,l,HI.cg (f:=fun x => (𝓕 v (-x)).re^2) ⟨H.1.comp_neg,(integral_neg_eq_self (fun x => (𝓕 v x).re^2) _).trans H.2⟩ (fun x => ?_) rfl⟩
  --> x : Space  ⊢ (𝓕 v (-x)).re ^ 2 = (f x - ∫ (y : Space), (fun x => (𝓕 u x).re) (y - x) * f y) ^ 2
  have e1 : ∫ y, 𝓕 u (y-x)*h.S y=∫ p, 𝐞 (inner ℝ p x) • (u p*𝓕 h.S p) := by
    rw [←integral_add_right_eq_self _ x]; simp only [add_sub_cancel_right]
    --> ⊢ ∫ (x_1 : Space), 𝓕 u x_1 * h.S (x_1 + x) ∂volume = ∫ (p : Space), 𝐞 (inner ℝ p x) • (u p * (𝓕 h.S) p)
    rw [fflip i (h.S.integrable.comp_add_right x)]; congr 1; ext p
    --> p : Space  ⊢ u p * 𝓕 (fun t => h.S (t + x)) p = 𝐞 (inner ℝ p x) • (u p * (𝓕 h.S) p)
    have : 𝓕 (fun y => h.S (y+x)) p=𝐞 (inner ℝ x p) • 𝓕 h.S p := congrFun (VectorFourier.fourierIntegral_comp_add_right 𝐞 volume (innerₗ Space) h.S x) p
    rw [this,real_inner_comm]; simp only [Circle.smul_def,smul_eq_mul]; /-> ⊢ u p * (↑(𝐞 (inner ℝ p x)) * (𝓕 h.S) p) = ↑(𝐞 (inner ℝ p x)) * (u p * (𝓕 h.S) p) -/ ring
  have I {w : Space → ℂ} (h : Integrable w) : Integrable (fun p => 𝐞 (inner ℝ p x) • w p) := by
    simpa only [inner_neg_right,neg_neg] using (Real.fourierIntegral_convergent_iff (-x)).2 h
  have e2 : h.S x=∫ p, 𝐞 (inner ℝ p x) • 𝓕 h.S p := by
    rw [←Real.fourierInv_eq,←SchwartzMap.fourierInv_coe]; /-> ⊢ h.S x = (𝓕⁻ (𝓕 h.S)) x -/ simp
  have e3 : ∫ y, 𝓕 u (y-x)*h.S y=h.S x-𝓕 v (-x) := by
    rw [e1,e2,←Real.fourierInv_eq_fourier_neg,Real.fourierInv_eq,←integral_sub (I (𝓕 h.S).integrable) (I iv)]
    --> ⊢ ∫ (p : Space), 𝐞 (inner ℝ p x) • (u p * (𝓕 h.S) p) = ∫ (a : Space), 𝐞 (inner ℝ a x) • (𝓕 h.S) a - 𝐞 (inner ℝ a x) • v a
    congr 1; ext p; simp only [Circle.smul_def,smul_eq_mul,u,v]; push_cast; /-> p : Space  ⊢ ↑(𝐞 (inner ℝ p x)) * (↑(m p) * (𝓕 h.S) p) = ↑(𝐞 (inner ℝ p x)) * (𝓕 h.S) p - ↑(𝐞 (inner ℝ p x)) * ((1 - ↑(m p)) * (𝓕 h.S) p) -/ ring
  have k : Integrable (fun y => 𝓕 u (y-x)*h.S y) := Continuous.integrable_of_hasCompactSupport (by fun_prop) (h.2.comp_left Complex.ofReal_zero).mul_left
  have e4 := integral_re k
  --> e4 : ∫ (x_1 : Space), RCLike.re (𝓕 u (x_1 - x) * h.S x_1) = RCLike.re (∫ (x_1 : Space), 𝓕 u (x_1 - x) * h.S x_1)
  have e5 (y) : h.S y=f y := rfl
  rw [e3] at e4; simp [e5] at e4; /-> e4 : ∫ (x_1 : Space), (𝓕 u (x_1 - x)).re * f x_1 = f x - (𝓕 v (-x)).re -/ simp [e4]
lemma mul0 (p) : 0≤Numerics.mul p := le_max_left _ _
lemma mulA {a b : ℝ} (h : 0≤a) (k : a≤b) : Numerics.mul b≤Numerics.mul a := by unfold Numerics.mul; /-> ⊢ max 0 (1.000001 / (1 + b ^ 5) - 1e-6) ≤ max 0 (1.000001 / (1 + a ^ 5) - 1e-6) -/ gcongr
lemma mul1 {p : ℝ} (h : 0≤p) : Numerics.mul p≤1 := (mulA le_rfl h).trans (by norm_num [Numerics.mul])
lemma mulZ {p : ℝ} (h : 20≤p) : Numerics.mul p=0 := le_antisymm ((mulA (by norm_num) h).trans (by norm_num [Numerics.mul])) (mul0 _)
lemma lk0 (j) : 0<lk j := by unfold lk; /-> ⊢ 0 < 2e-3 * 1.045 ^ j -/ positivity
lemma lw0 (j) : 0≤lw j := by unfold lw; /-> ⊢ 0 ≤ 55478e-6 * lk j ^ 2 -/ positivity
lemma hiB (F : Facts) {p : ℝ} (h : 0≤p) : hi p≤p^2/2 := by
  have q (j) : 0≤p/lk j := div_nonneg h (lk0 j).le
  have z (j) := sub_nonneg.2 (mul1 (q j))
  --> z : ∀ (j : ℕ), 0 ≤ 1 - mul (p / lk j)
  have g (i) : 0≤pg i := by unfold pg; /-> ⊢ 0 ≤ 5e-4 * 1.00032 ^ i -/ positivity
  by_cases a : pg 0≤p
  --> a : pg 0 ≤ p
  · by_cases b : p<pg nT
    --> b : p < pg nT
    · obtain ⟨i,l,u,v⟩ := cover pg nT a b
      --> i : ℕ;  l : i < nT;  u : pg i ≤ p;  v : p < pg (i + 1)
      refine le_trans (sum_le_sum fun j _ => ?_) ((F.f1 i l).le.trans (by have := g i; /-> this : 0 ≤ pg i  ⊢ pg i ^ 2 / 2 ≤ p ^ 2 / 2 -/ gcongr))
      --> j : ℕ;  x✝ : j ∈ range nL
      --> ⊢ lw j * (1 - mul (p / lk j)) ^ 2 ≤ lw j * (1 - mul (pg (i + 1) / lk j)) ^ 2
      have := lw0 j; have := z j; have := mulA (q j) (div_le_div_of_nonneg_right v.le (lk0 j).le); /-> this✝¹ : 0 ≤ lw j;  this✝ : 0 ≤ 1 - mul (p / lk j);  this : mul (pg (i + 1) / lk j) ≤ mul (p / lk j) -/ gcongr
    --> b : ¬p < pg nT
    · refine le_trans (sum_le_sum fun j _ => ?_) (F.f2.le.trans (by have := g nT; have := not_lt.1 b; /-> this✝ : 0 ≤ pg nT;  this : pg nT ≤ p  ⊢ pg nT ^ 2 / 2 ≤ p ^ 2 / 2 -/ gcongr))
      --> j : ℕ;  x✝ : j ∈ range nL  ⊢ lw j * (1 - mul (p / lk j)) ^ 2 ≤ lw j
      exact mul_le_of_le_one_right (lw0 j) (pow_le_one₀ (z j) (by linarith [mul0 (p/lk j)]))
  --> a : ¬pg 0 ≤ p
  · have a : p≤0.0005 := by simpa [pg] using (not_le.1 a).le
    refine le_trans ?_ ((mul_le_mul_of_nonneg_left F.f3.le (sq_nonneg p)).trans (by linarith))
    --> ⊢ hi p ≤ p ^ 2 * ∑ j ∈ range nL, lw j * 4 * 5e-4 ^ 8 / lk j ^ 10
    rw [mul_sum]; refine sum_le_sum fun j _ => ?_
    --> j : ℕ;  x✝ : j ∈ range nL
    --> ⊢ lw j * (1 - mul (p / lk j)) ^ 2 ≤ p ^ 2 * (lw j * 4 * 5e-4 ^ 8 / lk j ^ 10)
    have := lw0 j; have := z j; have := lk0 j
    --> this✝¹ : 0 ≤ lw j;  this✝ : 0 ≤ 1 - mul (p / lk j);  this : 0 < lk j
    have : 1-Numerics.mul (p/lk j)≤2*(p/lk j)^5 := by
      have t := pow_nonneg (q j) 5
      --> t : 0 ≤ (p / lk j) ^ 5
      rw [sub_le_comm]; refine le_max_of_le_right ?_
      --> ⊢ 1 - 2 * (p / lk j) ^ 5 ≤ 1.000001 / (1 + (p / lk j) ^ 5) - 1e-6
      generalize (p/lk j)^5=s at *
      --> s : ℝ;  t : 0 ≤ s  ⊢ 1 - 2 * s ≤ 1.000001 / (1 + s) - 1e-6
      rw [le_sub_iff_add_le,le_div_iff₀ (by linarith)]; /-> ⊢ (1 - 2 * s + 1e-6) * (1 + s) ≤ 1.000001 -/ nlinarith
    calc _ ≤ lw j*(2*(p/lk j)^5)^2 := by gcongr
      _ = p^2*(lw j*4*p^8/lk j^10) := by ring
      _ ≤ _ := by gcongr
lemma mIB (F : Facts) : ∫ p : Space, (Numerics.mul (‖p‖)^2) ≤ mI := by
  have g (i) : 0≤geo 1 1.0001 i := by simp only [geo,one_mul,sub_nonneg]; /-> ⊢ 1 ≤ 1.0001 ^ i -/ exact one_le_pow₀ (by norm_num)
  obtain ⟨A,h,p,l⟩ := stepI (geo 1 1.0001) (fun i => Numerics.mul (geo 1 1.0001 i)^2) nT g (fun i _ => by unfold geo; gcongr <;> norm_num) fun _ => sq_nonneg _
  --> A : Space → ℝ
  --> h : HI A (∑ i ∈ range nT, mul (geo 1 1.0001 i) ^ 2 * (4 * π / 3 * (geo 1 1.0001 (i + 1) ^ 3 - geo 1 1.0001 i ^ 3)))
  --> p : ∀ (x : Space), 0 ≤ A x
  --> l : ∀ (x : Space), ∀ i < nT, geo 1 1.0001 i ≤ ‖x‖ → ‖x‖ < geo 1 1.0001 (i + 1) → mul (geo 1 1.0001 i) ^ 2 ≤ A x
  refine (integral_mono_of_nonneg (.of_forall fun _ => sq_nonneg _) h.1 (.of_forall fun x => ?_)).trans h.2.le
  --> x : Space  ⊢ mul ‖x‖ ^ 2 ≤ A x
  by_cases b : 20≤‖x‖
  --> b : 20 ≤ ‖x‖
  · simp [mulZ b,p]
  --> b : ¬20 ≤ ‖x‖
  obtain ⟨i,k,u,v⟩ := cover (geo 1 1.0001) nT (r:=‖x‖) (by simp [geo]) (by linarith [F.f0])
  --> i : ℕ;  k : i < nT;  u : geo 1 1.0001 i ≤ ‖x‖;  v : ‖x‖ < geo 1 1.0001 (i + 1)
  exact (pow_le_pow_left₀ (mul0 _) (mulA (g i) u) 2).trans (l x i k u v)
lemma kernels (F : Facts) : ∃ g : ℕ → Space → ℝ, (∀ j, Continuous (g j)) ∧ (∀ j, ∃ a≤(lk j/(2*π))^3*mI, HI (fun x => g j x^2) a) ∧
    ∀ f, Sm f → ∃ a≤(∫ x, G2 f x)/2, HI (fun x => ∑ j ∈ range nL, lw j*(f x-∫ y, g j (y-x)*f y)^2) a := by
  have H (j) := lowpass (fun p => Numerics.mul (2*π*‖p‖/lk j)) (by
    --> j : ℕ  ⊢ Continuous fun p => mul (2 * π * ‖p‖ / lk j)
    have := lk0 j; unfold Numerics.mul; fun_prop (disch := intro x; positivity)) (by
    --> j : ℕ  ⊢ HasCompactSupport fun p => mul (2 * π * ‖p‖ / lk j)
    refine HasCompactSupport.intro (isCompact_closedBall 0 (20*lk j)) fun x h => mulZ ?_
    --> x : Space;  h : x ∉ Metric.closedBall 0 (20 * lk j)  ⊢ 20 ≤ 2 * π * ‖x‖ / lk j
    simp at h; rw [le_div_iff₀ (lk0 j)]; nlinarith [pi_gt_three,norm_nonneg x]) (fun p => by
    --> j : ℕ;  p : Space  ⊢ |1 - mul (2 * π * ‖p‖ / lk j)| ≤ 1
    have := lk0 j; rw [abs_of_nonneg (sub_nonneg.2 (mul1 (by positivity)))]; /-> this : 0 < lk j  ⊢ 1 - mul (2 * π * ‖p‖ / lk j) ≤ 1 -/ simp [mul0])
  --> H : ∀ (j : ℕ), ∃ g, Continuous g ∧ (∃ a ≤ ∫ (p : Space), mul (2 * π * ‖p‖ / lk j) ^ 2, HI (fun x => g x ^ 2) a) ∧ ∀ (f : Space → ℝ) (h : Sm f), Integrable (fun p => (1 - mul (2 * π * ‖p‖ / lk j)) ^ 2 * ‖(𝓕 h.S) p‖ ^ 2) volume ∧ ∃ a ≤ ∫ (p : Space), (1 - mul (2 * π * ‖p‖ / lk j)) ^ 2 * ‖(𝓕 h.S) p‖ ^ 2, HI (fun x => (f x - ∫ (y : Space), g (y - x) * f y) ^ 2) a
  choose g c n H using H
  --> g : ℕ → Space → ℝ;  c : ∀ (j : ℕ), Continuous (g j)
  --> n : ∀ (j : ℕ), ∃ a ≤ ∫ (p : Space), mul (2 * π * ‖p‖ / lk j) ^ 2, HI (fun x => g j x ^ 2) a
  --> H : ∀ (j : ℕ) (f : Space → ℝ) (h : Sm f), … ∧ ∃ a ≤ …, HI (fun x => (f x - ∫ (y : Space), g j (y - x) * f y) ^ 2) a
  refine ⟨g,c,fun j => ?_,fun f h => ?_⟩
  --> j : ℕ  ⊢ ∃ a ≤ (lk j / (2 * π)) ^ 3 * mI, HI (fun x => g j x ^ 2) a
  · obtain ⟨a,l,h⟩ := n j; refine ⟨a,l.trans ?_,h⟩
    --> a : ℝ;  l : a ≤ ∫ (p : Space), mul (2 * π * ‖p‖ / lk j) ^ 2;  h : HI (fun x => g j x ^ 2) a
    --> ⊢ ∫ (p : Space), mul (2 * π * ‖p‖ / lk j) ^ 2 ≤ (lk j / (2 * π)) ^ 3 * mI
    have := lk0 j
    --> this : 0 < lk j
    have e := Measure.integral_comp_inv_smul_of_nonneg volume (fun p : Space => Numerics.mul ‖p‖^2) (R:=lk j/(2*π)) (by positivity)
    --> e : ∫ (x : Space), mul ‖(lk j / (2 * π))⁻¹ • x‖ ^ 2 = (lk j / (2 * π)) ^ Module.finrank ℝ Space • ∫ (x : Space), mul ‖x‖ ^ 2
    simp only [finrank_euclideanSpace_fin,smul_eq_mul,inv_div,norm_smul,norm_of_nonneg (show 0≤2*π/lk j by positivity),div_mul_eq_mul_div] at e
    --> e : ∫ (x : Space), mul (2 * π * ‖x‖ / lk j) ^ 2 = (lk j / (2 * π)) ^ 3 * ∫ (x : Space), mul ‖x‖ ^ 2
    rw [e]; gcongr; /-> ⊢ ∫ (x : Space), mul ‖x‖ ^ 2 ≤ mI -/ exact mIB F
  --> f : Space → ℝ;  h : Sm f
  · choose i a l H using fun j => H j f h
    --> i : ∀ (j : ℕ), Integrable (fun p => (1 - mul (2 * π * ‖p‖ / lk j)) ^ 2 * ‖(𝓕 h.S) p‖ ^ 2) volume
    --> a : ℕ → ℝ;  l : ∀ (j : ℕ), a j ≤ ∫ (p : Space), (1 - mul (2 * π * ‖p‖ / lk j)) ^ 2 * ‖(𝓕 h.S) p‖ ^ 2
    --> H : ∀ (j : ℕ), HI (fun x => (f x - ∫ (y : Space), g j (y - x) * f y) ^ 2) (a j)
    refine ⟨_,?_,HI.sum _ fun j _ => (H j).mul _⟩
    --> ⊢ ∑ i ∈ range nL, lw i * a i ≤ (∫ (x : Space), G2 f x) / 2
    refine (sum_le_sum fun j _ => mul_le_mul_of_nonneg_left (l j) (lw0 j)).trans ?_
    --> ⊢ ∑ i ∈ range nL, lw i * ∫ (p : Space), (1 - mul (2 * π * ‖p‖ / lk i)) ^ 2 * ‖(𝓕 h.S) p‖ ^ 2 ≤ (∫ (x : Space), G2 f x) / 2
    refine ((HI.sum _ fun j _ => (HI.of (i j)).mul _).le ((kinF h).mul (1/2)) fun p => ?_).trans (by linarith)
    --> p : Space
    --> ⊢ ∑ i ∈ range nL, lw i * ((1 - mul (2 * π * ‖p‖ / lk i)) ^ 2 * ‖(𝓕 h.S) p‖ ^ 2) ≤ 1 / 2 * ((2 * π * ‖p‖) ^ 2 * ‖(𝓕 h.S) p‖ ^ 2)
    simp only [←mul_assoc,←sum_mul]; gcongr 1
    --> ⊢ ∑ i ∈ range nL, lw i * (1 - mul (2 * π * ‖p‖ / lk i)) ^ 2 ≤ 1 / 2 * (2 * π * ‖p‖) ^ 2
    exact (hiB F (p:=2*π*‖p‖) (by positivity)).trans (by linarith)
lemma choiceT (F : Facts) : ∃ t : ℕ → ℝ → ℝ, (∀ j, Measurable (t j)) ∧ (∀ j u, 0≤t j u) ∧ ∀ u : ℝ, u<99999999 →
    u≤∑ j ∈ range nL, lw j*(t j u/(1+t j u)) ∧ ∑ j ∈ range nL, lw j*t j u*((lk j/(2*π))^3*mI)≤cL*p5 (u+0.0002) := by
  classical
  let T (i j : ℕ) : ℝ := if i=0 then 0 else Numerics.lt (i-1) j
  have c : 0≤cL := abs_nonneg _
  have H (u : ℝ) : ∃ i, u<99999999 → u≤∑ j ∈ range nL, lw j*(T i j/(1+T i j)) ∧ ∑ j ∈ range nL, lw j*T i j*((lk j/(2*π))^3*mI)≤cL*p5 (u+0.0002) := by
    by_cases a : u≤0
    --> a : u ≤ 0
    · exact ⟨0,fun _ => by simp [T,a,mul_nonneg c (p50 _)]⟩
    --> a : ¬u ≤ 0
    by_cases b : u<99999999
    swap; /-> b : ¬u < 99999999 -/ exact ⟨0,fun h => (b h).elim⟩
    --> b : u < 99999999
    obtain ⟨i,l,x,y⟩ := cover ug nT (r:=u+0.0002) (by simp [ug]; linarith) (by linarith [F.f5])
    --> i : ℕ;  l : i < nT;  x : ug i ≤ u + 2e-4;  y : u + 2e-4 < ug (i + 1)
    refine ⟨i+1,fun _ => ?_⟩
    --> ⊢ u ≤ ∑ j ∈ range nL, lw j * (T (i + 1) j / (1 + T (i + 1) j)) ∧ ∑ j ∈ range nL, lw j * T (i + 1) j * ((lk j / (2 * π)) ^ 3 * mI) ≤ cL * p5 (u + 2e-4)
    simp only [T,Nat.add_one_ne_zero,if_false,Nat.add_sub_cancel]
    --> ⊢ u ≤ ∑ x ∈ range nL, lw x * (lt i x / (1 + lt i x)) ∧ ∑ x ∈ range nL, lw x * lt i x * ((lk x / (2 * π)) ^ 3 * mI) ≤ cL * p5 (u + 2e-4)
    exact ⟨by linarith [(F.f4 i l).1],(F.f4 i l).2.le.trans (mul_le_mul_of_nonneg_left (p5M x) c)⟩
  refine ⟨fun j u => T (Nat.find (H u)) j,fun j => ?_,fun j u => ?_,fun u => Nat.find_spec (H u)⟩
  --> j : ℕ  ⊢ Measurable ((fun j u => T (Nat.find ⋯) j) j)
  · refine (measurable_from_nat (f:=fun i => T i j)).comp (measurable_find H fun i => ?_)
    --> i : ℕ
    --> ⊢ MeasurableSet {x | x < 99999999 → x ≤ ∑ j ∈ range nL, lw j * (T i j / (1 + T i j)) ∧ ∑ j ∈ range nL, lw j * T i j * ((lk j / (2 * π)) ^ 3 * mI) ≤ cL * p5 (x + 2e-4)}
    refine measurableSet_setOf.2 (Measurable.imp ?_ (Measurable.and ?_ ?_)) <;> apply measurableSet_setOf.1
    --> ⊢ MeasurableSet {a | a < 99999999}
    exacts [measurableSet_Iio,measurableSet_Iic,measurableSet_le measurable_const (by unfold p5; /-> ⊢ Measurable fun a => cL * √(max (a + 2e-4) 0) ^ 5 -/ fun_prop)]
  --> j : ℕ;  u : ℝ  ⊢ 0 ≤ (fun j u => T (Nat.find ⋯) j) j u
  · dsimp only [T]; split_ifs; /-> h✝ : Nat.find ⋯ = 0  ⊢ 0 ≤ 0 -/ exacts [le_rfl,le_max_left _ _]
lemma LTh (F : Facts) {Z : Type} [MeasureSpace Z] [SFinite (volume : Measure Z)] (Ψ : Z → Space → ℝ) (m : Measurable fun p : Z × Space => Ψ p.1 p.2) (s : ∀ z, Sm (Ψ z)) {N : ℝ} (N0 : 0≤N)
    (P : ∀ g : Space → ℝ, Continuous g → ∀ a, HI (fun x => g x^2) a → ∃ b≤N*a, HI (fun z => (∫ y, g y*Ψ z y)^2) b)
    {U B : Space → ℝ} {C} (c : Continuous U) (u : ∀ x, U x<99999999) (I : HI B C) (l : ∀ x, cL*p5 (U x+0.0002)≤B x) :
    ∃ e : Z → ℝ, ∃ b≤N*C, HI e b ∧ ∀ z, ∫ x, U x*Ψ z x^2≤(∫ x, G2 (Ψ z) x)/2+e z := by
  obtain ⟨g,gC,gn,gk⟩ := kernels F
  --> g : ℕ → Space → ℝ;  gC : ∀ (j : ℕ), Continuous (g j)
  --> gn : ∀ (j : ℕ), ∃ a ≤ (lk j / (2 * π)) ^ 3 * mI, HI (fun x => g j x ^ 2) a
  --> gk : ∀ (f : Space → ℝ), Sm f → ∃ a ≤ (∫ (x : Space), G2 f x) / 2, HI (fun x => ∑ j ∈ range nL, lw j * (f x - ∫ (y : Space), g j (y - x) * f y) ^ 2) a
  obtain ⟨t,tm,t0,tt⟩ := choiceT F
  --> t : ℕ → ℝ → ℝ;  tm : ∀ (j : ℕ), Measurable (t j);  t0 : ∀ (j : ℕ) (u : ℝ), 0 ≤ t j u
  --> tt : ∀ u < 99999999, u ≤ ∑ j ∈ range nL, lw j * (t j u / (1 + t j u)) ∧ ∑ j ∈ range nL, lw j * t j u * ((lk j / (2 * π)) ^ 3 * mI) ≤ cL * p5 (u + 2e-4)
  choose a al aI using gn
  --> a : ℕ → ℝ;  al : ∀ (j : ℕ), a j ≤ (lk j / (2 * π)) ^ 3 * mI
  --> aI : ∀ (j : ℕ), HI (fun x => g j x ^ 2) (a j)
  choose b bl bI using fun j x => P (fun y => g j (y-x)) (by have := gC j; fun_prop) _ ((aI j).sh x)
  --> b : ℕ → Space → ℝ;  bl : ∀ (j : ℕ) (x : Space), b j x ≤ N * a j
  --> bI : ∀ (j : ℕ) (x : Space), HI (fun z => (∫ (y : Space), g j (y - x) * Ψ z y) ^ 2) (b j x)
  let K (p : Space × Z) := ∑ j ∈ range nL, lw j*t j (U p.1)*(∫ y, g j (y-p.1)*Ψ p.2 y)^2
  have K0 (p) : 0≤K p := sum_nonneg fun j _ => mul_nonneg (mul_nonneg (lw0 j) (t0 _ _)) (sq_nonneg _)
  have Km : Measurable K := by
    refine Finset.measurable_sum _ fun j _ => Measurable.mul (by have := tm j; fun_prop) (Measurable.pow_const ?_ 2)
    --> j : ℕ;  x✝ : j ∈ range nL  ⊢ Measurable fun p => ∫ (y : Space), g j (y - p.1) * Ψ p.2 y
    refine (StronglyMeasurable.integral_prod_right' (f:=fun q : (Space × Z) × Space => g j (q.2-q.1.1)*Ψ q.1.2 q.2) (Measurable.stronglyMeasurable ?_)).measurable
    --> ⊢ Measurable fun q => g j (q.2 - q.1.1) * Ψ q.1.2 q.2
    exact Measurable.mul (by have := gC j; fun_prop) (m.comp (measurable_fst.snd.prodMk measurable_snd))
  have K1 (x) : HI (fun z => K (x,z)) _ := HI.sum (range nL) fun j _ => (bI j x).mul (lw j*t j (U x))
  --> K1 : ∀ (x : Space), HI (fun z => K (x, z)) (∑ i ∈ range nL, lw i * t i (U x) * b i x)
  have K2 (x) : ∫ z, K (x,z)≤N*B x := by
    rw [(K1 x).2]; refine le_trans ?_ (mul_le_mul_of_nonneg_left ((tt _ (u x)).2.trans (l x)) N0)
    --> ⊢ ∑ i ∈ range nL, lw i * t i (U x) * b i x ≤ N * ∑ j ∈ range nL, lw j * t j (U x) * ((lk j / (2 * π)) ^ 3 * mI)
    rw [mul_sum]; refine sum_le_sum fun j _ => ?_
    --> j : ℕ;  x✝ : j ∈ range nL
    --> ⊢ lw j * t j (U x) * b j x ≤ N * (lw j * t j (U x) * ((lk j / (2 * π)) ^ 3 * mI))
    rw [mul_left_comm N]; /-> ⊢ lw j * t j (U x) * b j x ≤ lw j * t j (U x) * (N * ((lk j / (2 * π)) ^ 3 * mI)) -/ exact mul_le_mul_of_nonneg_left ((bl j x).trans (mul_le_mul_of_nonneg_left (al j) N0)) (mul_nonneg (lw0 j) (t0 _ _))
  have Ki : Integrable K (volume.prod volume) := by
    refine (integrable_prod_iff Km.aestronglyMeasurable).2 ⟨.of_forall fun x => (K1 x).1,?_⟩
    --> ⊢ Integrable (fun x => ∫ (y : Z), ‖K (x, y)‖) volume
    simp only [norm_of_nonneg (K0 _)]
    --> ⊢ Integrable (fun x => ∫ (y : Z), K (x, y)) volume
    exact (I.mul N).1.mono' Km.stronglyMeasurable.integral_prod_right'.aestronglyMeasurable (.of_forall fun x => by rw [norm_of_nonneg (integral_nonneg fun _ => K0 _)]; /-> x : Space  ⊢ ∫ (x_1 : Z), K (x, x_1) ≤ N * B x -/ exact K2 x)
  have E : ∀ᵐ z, ∫ x, K (x,z)=max (∫ x, K (x,z)) ((∫ x, U x*Ψ z x^2)-(∫ x, G2 (Ψ z) x)/2) := by
    filter_upwards [Ki.prod_left_ae] with z i
    --> z : Z;  i : Integrable (fun x => K (x, z)) volume
    obtain ⟨d,dl,dI⟩ := gk _ (s z)
    --> d : ℝ;  dl : d ≤ (∫ (x : Space), G2 (Ψ z) x) / 2
    --> dI : HI (fun x => ∑ j ∈ range nL, lw j * (Ψ z x - ∫ (y : Space), g j (y - x) * Ψ z y) ^ 2) d
    have := (HI.of ((s z).w c)).le (dI.add (.of i)) fun x => by
      --> x : Space
      --> ⊢ U x * Ψ z x ^ 2 ≤ ∑ j ∈ range nL, lw j * (Ψ z x - ∫ (y : Space), g j (y - x) * Ψ z y) ^ 2 + K (x, z)
      refine (mul_le_mul_of_nonneg_right (tt _ (u x)).1 (sq_nonneg _)).trans ?_
      --> ⊢ (∑ j ∈ range nL, lw j * (t j (U x) / (1 + t j (U x)))) * Ψ z x ^ 2 ≤ …
      simp only [K,sum_mul,←sum_add_distrib,mul_assoc,←mul_add]
      --> ⊢ ∑ x_1 ∈ range nL, lw x_1 * (t x_1 (U x) / (1 + t x_1 (U x)) * Ψ z x ^ 2) ≤ ∑ x_1 ∈ range nL, lw x_1 * ((Ψ z x - ∫ (y : Space), g x_1 (y - x) * Ψ z y) ^ 2 + t x_1 (U x) * (∫ (y : Space), g x_1 (y - x) * Ψ z y) ^ 2)
      refine sum_le_sum fun j _ => mul_le_mul_of_nonneg_left ?_ (lw0 j)
      --> j : ℕ;  x✝ : j ∈ range nL
      --> ⊢ t j (U x) / (1 + t j (U x)) * Ψ z x ^ 2 ≤ (Ψ z x - ∫ (y : Space), g j (y - x) * Ψ z y) ^ 2 + t j (U x) * (∫ (y : Space), g j (y - x) * Ψ z y) ^ 2
      rw [div_mul_eq_mul_div,div_le_iff₀ (by linarith [t0 j (U x)])]
      --> ⊢ t j (U x) * Ψ z x ^ 2 ≤ (… + …) * (1 + t j (U x))
      linarith [sq_nonneg (Ψ z x-(1+t j (U x))*∫ y, g j (y-x)*Ψ z y)]
    --> this : ∫ (x : Space), U x * Ψ z x ^ 2 ≤ d + ∫ (x : Space), K (x, z)
    exact (max_eq_left (by linarith)).symm
  refine ⟨_,_,?_,⟨Ki.integral_prod_right.congr E,(integral_congr_ae E).symm⟩,fun z => sub_le_iff_le_add'.1 (le_max_right _ _)⟩
  --> ⊢ ∫ (a : Z) (x : Space), K (x, a) ≤ N * C
  rw [←integral_prod_symm _ Ki,integral_prod _ Ki]
  --> ⊢ ∫ (x : Space) (y : Z), K (x, y) ≤ N * C
  exact (HI.of Ki.integral_prod_left).le (I.mul N) K2
end
noncomputable section
open MeasureTheory Real Numerics Finset
set_option maxHeartbeats 400000
structure Av (X : Type) [MeasureSpace X] [TopologicalSpace X] where
  K : Set X
  k : IsCompact K
  w : X → ℝ
  c : Continuous w
  p : ∀ x∈K, 0≤w x
  o : ∫ x in K, w x=1
namespace Av
variable {X : Type} [MeasureSpace X] [MetricSpace X] [ProperSpace X] [BorelSpace X] [IsLocallyFiniteMeasure (volume : Measure X)] (A : Av X) {f g : X → ℝ}
def E (f : X → ℝ) := ∫ x in A.K, A.w x*f x
lemma i (h : Continuous f) : IntegrableOn (fun x => A.w x*f x) A.K := (A.c.mul h).continuousOn.integrableOn_compact A.k
lemma add (h : Continuous f) (k : Continuous g) : A.E (fun x => f x+g x)=A.E f+A.E g := by
  simp only [E,mul_add]; /-> ⊢ ∫ (x : X) in A.K, A.w x * f x + A.w x * g x = (∫ (x : X) in A.K, A.w x * f x) + ∫ (x : X) in A.K, A.w x * g x -/ exact integral_add (A.i h) (A.i k)
lemma mul (c : ℝ) : A.E (fun x => c*f x)=c*A.E f := by simp only [E,mul_left_comm _ c,integral_const_mul]
lemma const (c : ℝ) : A.E (fun _ => c)=c := by simp [E,integral_mul_const,A.o]
lemma nn (h : ∀ x, 0≤f x) : 0≤A.E f := setIntegral_nonneg A.k.measurableSet fun x k => mul_nonneg (A.p x k) (h x)
def V (f g : X → ℝ) := A.E (fun x => f x*g x)-A.E f*A.E g
lemma q (h : Continuous f) (k : Continuous g) (a b : ℝ) : 0≤a^2*A.V f f+2*a*b*A.V f g+b^2*A.V g g := by
  obtain ⟨c,e⟩ : ∃ c, c= -(a*A.E f+b*A.E g) := ⟨_,rfl⟩
  have := A.nn (f:=fun x => a^2*(f x*f x)+2*a*b*(f x*g x)+b^2*(g x*g x)+2*a*c*f x+2*b*c*g x+c^2) fun x => by nlinarith only [sq_nonneg (a*f x+b*g x+c)]
  --> this : 0 ≤ A.E fun x => a ^ 2 * (f x * f x) + 2 * a * b * (f x * g x) + b ^ 2 * (g x * g x) + 2 * a * c * f x + 2 * b * c * g x + c ^ 2
  simp (disch:=fun_prop) only [A.add,A.mul,A.const] at this
  --> this : 0 ≤ (((a ^ 2 * A.E fun x => f x * f x) + 2 * a * b * A.E fun x => f x * g x) + b ^ 2 * A.E fun x => g x * g x) + 2 * a * c * A.E f + 2 * b * c * A.E g + c ^ 2
  subst e; unfold V; /-> this : 0 ≤ … + 2 * a * -(a * A.E f + b * A.E g) * A.E f + 2 * b * -(a * A.E f + b * A.E g) * A.E g + (-(a * A.E f + b * A.E g)) ^ 2  ⊢ 0 ≤ a ^ 2 * ((A.E fun x => f x * f x) - A.E f * A.E f) + 2 * a * b * ((A.E fun x => f x * g x) - A.E f * A.E g) + b ^ 2 * ((A.E fun x => g x * g x) - A.E g * A.E g) -/ linarith
@[fun_prop] lemma ct {f : ℝ → X → ℝ} (h : Continuous fun p : ℝ×X => f p.1 p.2) : Continuous fun r => A.E (f r) :=
  continuous_parametric_integral_of_continuous (f:=fun r x => A.w x*f r x) ((A.c.comp continuous_snd).mul h) A.k
lemma d {f g : ℝ → X → ℝ} (h : Continuous fun p : ℝ×X => f p.1 p.2) (k : Continuous fun p : ℝ×X => g p.1 p.2) (d : ∀ r x, HasDerivAt (f · x) (g r x) r) (r) : HasDerivAt (fun r => A.E (f r)) (A.E (g r)) r := by
  obtain ⟨C,c⟩ := ((isCompact_closedBall r 1).prod A.k).exists_bound_of_continuousOn ((A.c.comp continuous_snd).mul k).continuousOn
  --> C : ℝ;  c : ∀ x ∈ Metric.closedBall r 1 ×ˢ A.K, ‖(A.w ∘ Prod.snd * fun p => g p.1 p.2) x‖ ≤ C
  have a (r) := A.i (f:=f r) (h.comp (.prodMk_right r))
  --> a : ∀ (r : ℝ), IntegrableOn (fun x => A.w x * f r x) A.K volume
  exact (hasDerivAt_integral_of_dominated_loc_of_deriv_le (F':=fun r x => A.w x*g r x) (bound:=fun _ => C) (Metric.closedBall_mem_nhds r one_pos) (.of_forall fun r => (a r).1) (a r) (A.i (k.comp (.prodMk_right r))).1 (ae_restrict_of_forall_mem A.k.measurableSet fun x u y v => c (y,x) ⟨v,u⟩) (continuousOn_const.integrableOn_compact A.k) (.of_forall fun x y _ => (d y x).const_mul _)).2
lemma dV {f g : ℝ → X → ℝ} (h : Continuous fun p : ℝ×X => f p.1 p.2) (k : Continuous fun p : ℝ×X => g p.1 p.2) (d : ∀ r x, HasDerivAt (f · x) (g r x) r) (r) : HasDerivAt (fun r => A.V (f r) (f r)) (2*A.V (f r) (g r)) r := by
  have a := A.d h k d r
  --> a : HasDerivAt (fun r => A.E (f r)) (A.E (g r)) r
  refine ((A.d (f:=fun r x => f r x*f r x) (g:=fun r x => 2*(f r x*g r x)) (h.mul h) (continuous_const.mul (h.mul k)) (fun r x => ((d r x).fun_mul (d r x)).congr_deriv (by ring)) r).fun_sub (a.fun_mul a)).congr_deriv ?_
  --> ⊢ (A.E fun x => 2 * (f r x * g r x)) - (A.E (g r) * A.E (f r) + A.E (f r) * A.E (g r)) = 2 * A.V (f r) (g r)
  rw [A.mul,V]; /-> ⊢ (2 * A.E fun x => f r x * g r x) - … = 2 * ((A.E fun x => f r x * g r x) - A.E (f r) * A.E (g r)) -/ ring
end Av
lemma icc {a b : ℝ} (h : a≤b) (f : ℝ → ℝ) : ∫ x in Set.Icc a b, f x=∫ x in a..b, f x := by rw [intervalIntegral.integral_of_le h,integral_Icc_eq_integral_Ioc]
lemma mpp : -π<π := by linarith [pi_pos]
def aP : Av ℝ := ⟨Set.Icc (-π) π,isCompact_Icc,fun _ => (π- -π)⁻¹,continuous_const,fun _ _ => by simp [pi_pos.le],by rw [icc mpp.le]; /-> ⊢ ∫ (x : ℝ) in -π..π, (π - -π)⁻¹ = 1 -/ simp⟩
def aT : Av ℝ := ⟨Set.Icc 0 π,isCompact_Icc,fun x => sin x/2,by fun_prop,fun _ h => by linarith [sin_nonneg_of_mem_Icc h],by rw [icc pi_pos.le]; /-> ⊢ ∫ (x : ℝ) in 0..π, sin x / 2 = 1 -/ simp⟩
def aS : Av (ℝ×ℝ) := ⟨aT.K×ˢaP.K,aT.k.prod aP.k,fun x => aT.w x.1*aP.w x.2,aT.c.fst'.mul aP.c.snd',fun _ h => mul_nonneg (aT.p _ h.1) (aP.p _ h.2),(setIntegral_prod_mul ..).trans (by simp [Av.o])⟩
lemma aSE {f : ℝ×ℝ → ℝ} (h : Continuous f) : aS.E f=aT.E fun t => aP.E fun p => f (t,p) := by
  refine (setIntegral_prod _ (aS.i h)).trans ?_
  --> ⊢ ∫ (x : ℝ) in aT.K, ∫ (y : ℝ) in aP.K, aS.w (x, y) * f (x, y) = aT.E fun t => aP.E fun p => f (t, p)
  simp only [Av.E,aS,mul_assoc,integral_const_mul]
lemma wirt {f g : ℝ → ℝ} (d : ∀ x, HasDerivAt f (g x) x) (c : Continuous g) (e : f π=f (-π)) : aP.V f f≤aP.E fun x => g x*g x := by
  have E (f) : aP.E f=(π- -π)⁻¹*∫ x in -π..π, f x := by simp only [Av.E,aP,icc mpp.le,intervalIntegral.integral_const_mul]
  have P {f : ℝ → ℝ} (c : Continuous f) : HasSum (fun n => ‖fourierCoeffOn mpp (fun x => (f x:ℂ)) n‖^2) (aP.E fun x => f x*f x) := by
    have := hasSum_sq_fourierCoeffOn (f:=fun x => (f x:ℂ)) mpp ((memLp_two_iff_integrable_sq_norm (by fun_prop)).2 (Continuous.integrableOn_Ioc (by fun_prop)))
    --> this : HasSum (fun i => ‖fourierCoeffOn mpp (fun x => ↑(f x)) i‖ ^ 2) ((π - -π)⁻¹ • ∫ (x : ℝ) in -π..π, ‖↑(f x)‖ ^ 2)
    simpa [E,←sq] using this
  have := hasSum_le (fun n => ?_) (P (continuous_iff_continuousAt.2 fun x => (d x).continuousAt)) ((P c).add (hasSum_ite_eq (0:ℤ) (aP.E f^2)))
  --> this : (aP.E fun x => f x * f x) ≤ (aP.E fun x => g x * g x) + aP.E f ^ 2
  · unfold Av.V; /-> ⊢ (aP.E fun x => f x * f x) - aP.E f * aP.E f ≤ aP.E fun x => g x * g x -/ linarith
  --> n : ℤ
  --> ⊢ ‖fourierCoeffOn mpp (fun x => ↑(f x)) n‖ ^ 2 ≤ ‖fourierCoeffOn mpp (fun x => ↑(g x)) n‖ ^ 2 + if n = 0 then aP.E f ^ 2 else 0
  split_ifs with h
  --> h : n = 0
  --> ⊢ ‖fourierCoeffOn mpp (fun x => ↑(f x)) n‖ ^ 2 ≤ ‖fourierCoeffOn mpp (fun x => ↑(g x)) n‖ ^ 2 + aP.E f ^ 2
  · have : fourierCoeffOn mpp (fun x => (f x:ℂ)) n=(aP.E f:ℝ) := by simp [h,fourierCoeffOn_eq_integral,E,intervalIntegral.integral_ofReal]
    simp [this]
  --> h : ¬n = 0
  --> ⊢ ‖fourierCoeffOn mpp (fun x => ↑(f x)) n‖ ^ 2 ≤ ‖fourierCoeffOn mpp (fun x => ↑(g x)) n‖ ^ 2 + 0
  rw [fourierCoeffOn_of_hasDerivAt mpp h (fun x _ => (d x).ofReal_comp) (Continuous.intervalIntegrable (by fun_prop) _ _),e,add_zero]
  --> ⊢ ‖1 / (-2 * ↑π * Complex.I * ↑n) * ((fourier (-n)) ↑(-π) * (↑(f (-π)) - ↑(f (-π))) - (↑π - ↑(-π)) * …)‖ ^ 2 ≤ ‖fourierCoeffOn mpp (fun x => ↑(g x)) n‖ ^ 2
  generalize fourierCoeffOn mpp (fun x => (g x:ℂ)) n=z
  --> z : ℂ  ⊢ ‖1 / (-2 * ↑π * Complex.I * ↑n) * (… - (↑π - ↑(-π)) * z)‖ ^ 2 ≤ ‖z‖ ^ 2
  gcongr
  --> ⊢ ‖1 / (-2 * ↑π * Complex.I * ↑n) * ((fourier (-n)) ↑(-π) * (↑(f (-π)) - ↑(f (-π))) - (↑π - ↑(-π)) * z)‖ ≤ ‖z‖
  have : (1:ℝ)≤|(n:ℝ)| := by exact_mod_cast Int.one_le_abs h
  simp [←two_mul,abs_of_pos pi_pos]
  --> ⊢ |↑n|⁻¹ * (π⁻¹ * 2⁻¹) * (2 * π * ‖z‖) ≤ ‖z‖
  field_simp
  --> ⊢ ‖z‖ ≤ |↑n| * ‖z‖
  nlinarith [norm_nonneg z]
lemma ftc {P f : ℝ → ℝ} {a b} (h : a≤b) (c : ContinuousOn P (Set.Icc a b)) (k : Continuous f) (d : ∀ x∈Set.Ioo a b, ∃ v, HasDerivAt P v x ∧ v≤f x) : P b-P a≤∫ x in a..b, f x := by
  choose! v p q using d
  exact intervalIntegral.sub_le_integral_of_hasDeriv_right_of_le h c (fun x h => (p x h).hasDerivWithinAt) k.integrableOn_Icc q
lemma dct {f g : ℝ → ℝ} (d : ∀ x, HasDerivAt f (g x) x) : Continuous f := continuous_iff_continuousAt.2 fun x => (d x).continuousAt
lemma aTE (f) : aT.E f=(∫ x in 0..π, sin x*f x)/2 := by simp [Av.E,aT,icc pi_pos.le,div_mul_eq_mul_div]
lemma leg {m g : ℝ → ℝ} (d : ∀ x, HasDerivAt m (g x) x) (c : Continuous g) (e : aT.E m=0) : 0≤aT.E fun x => g x^2-2*m x^2 := by
  have k := dct d
  --> k : Continuous m
  let y (t : ℝ) := ∫ x in 0..t, sin x*m x
  have Y (t) : HasDerivAt y (sin t*m t) t := ((continuous_sin.mul k).integral_hasStrictDerivAt 0 t).hasDerivAt
  have y0 : y 0=0 := by simp [y]
  have y1 : y π=0 := by simpa [aTE] using e
  clear_value y
  have Z (a) (h : y a=0) (s : sin a=0) (c : cos a≠0) : ContinuousAt (fun x => y x/sin x) a := by
    refine ((continuousAt_dslope_same.2 (Y a).differentiableAt).div (continuousAt_dslope_same.2 (differentiable_sin a)) (by simpa)).congr (.of_forall fun x => ?_)
    --> x : ℝ  ⊢ (dslope y a / dslope sin a) x = (fun x => y x / sin x) x
    by_cases e : x=a
    --> e : x = a
    · simp [e,(Y a).deriv,s]
    --> e : ¬x = a
    simp [dslope_of_ne _ e,slope,h,s,mul_div_mul_left,sub_ne_zero.2 e]
  have q : ContinuousOn (fun x => y x/sin x) (Set.Icc 0 π) := continuousOn_of_forall_continuousAt fun x h => by
    --> x : ℝ;  h : x ∈ Set.Icc 0 π  ⊢ ContinuousAt (fun x => y x / sin x) x
    obtain rfl|rfl|h := Set.eq_endpoints_or_mem_Ioo_of_mem_Icc h
    --> h : 0 ∈ Set.Icc 0 π  ⊢ ContinuousAt (fun x => y x / sin x) 0
    · apply Z _ y0 <;> simp
    --> h : π ∈ Set.Icc 0 π  ⊢ ContinuousAt (fun x => y x / sin x) π
    · apply Z _ y1 <;> simp
    --> h : x ∈ Set.Ioo 0 π
    exact (Y x).continuousAt.div (by fun_prop) (sin_pos_of_mem_Ioo h).ne'
  have := ftc (P:=fun x => 4*(cos x*(y x/sin x)^2-m x*y x)) (f:=fun x => sin x*(g x^2-2*m x^2)) pi_pos.le (continuousOn_const.mul ((continuousOn_cos.mul (q.pow 2)).sub (k.mul (dct Y)).continuousOn)) (by fun_prop) fun x h => by
    --> x : ℝ;  h : x ∈ Set.Ioo 0 π
    --> ⊢ ∃ v, HasDerivAt (fun x => 4 * (cos x * (y x / sin x) ^ 2 - m x * y x)) v x ∧ v ≤ sin x * (g x ^ 2 - 2 * m x ^ 2)
    have s := sin_pos_of_mem_Ioo h
    --> s : 0 < sin x
    refine ⟨_,(((hasDerivAt_cos x).fun_mul (((Y x).fun_div (hasDerivAt_sin x) s.ne').fun_pow 2)).fun_sub ((d x).fun_mul (Y x))).const_mul 4,sub_nonneg.1 ?_⟩
    --> ⊢ 0 ≤ sin x * (g x ^ 2 - 2 * m x ^ 2) - 4 * (-sin x * (y x / sin x) ^ 2 + cos x * (↑2 * (y x / sin x) ^ (2 - 1) * ((sin x * m x * sin x - y x * cos x) / sin x ^ 2)) - (g x * y x + m x * (sin x * m x)))
    refine le_of_le_of_eq (b:=sin x*(g x+2*y x/sin x)^2+2*(sin x*m x-2*cos x*y x/sin x)^2/sin x) (by positivity) ?_
    --> ⊢ sin x * (g x + 2 * y x / sin x) ^ 2 + 2 * (sin x * m x - 2 * cos x * y x / sin x) ^ 2 / sin x = …
    norm_num; field_simp; /-> ⊢ sin x ^ 2 * (sin x * g x + 2 * y x) ^ 2 + 2 * (sin x ^ 2 * m x - 2 * y x * cos x) ^ 2 = sin x ^ 4 * (g x ^ 2 - 2 * m x ^ 2) - 4 * (y x * (-(sin x ^ 2 * y x) + 2 * cos x * (sin x ^ 2 * m x - y x * cos x)) - sin x ^ 3 * (g x * y x + sin x * m x ^ 2)) -/ ring
  --> this : 4 * (cos π * (y π / sin π) ^ 2 - m π * y π) - 4 * (cos 0 * (y 0 / sin 0) ^ 2 - m 0 * y 0) ≤ ∫ (x : ℝ) in 0..π, sin x * (g x ^ 2 - 2 * m x ^ 2)
  simp [y0,y1] at this; rw [aTE]; /-> this : 0 ≤ ∫ (x : ℝ) in 0..π, sin x * (g x ^ 2 - 2 * m x ^ 2)  ⊢ 0 ≤ (∫ (x : ℝ) in 0..π, sin x * (g x ^ 2 - 2 * m x ^ 2)) / 2 -/ linarith
lemma poin {f g h : ℝ → ℝ → ℝ} (a : Continuous fun p : ℝ×ℝ => f p.1 p.2) (b : Continuous fun p : ℝ×ℝ => g p.1 p.2) (c : Continuous fun p : ℝ×ℝ => h p.1 p.2)
 (d : ∀ t p, HasDerivAt (f · p) (g t p) t) (e : ∀ t p, HasDerivAt (f t) (sin t*h t p) p) (z : ∀ t, f t π=f t (-π)) :
 2*aS.V (fun p => f p.1 p.2) (fun p => f p.1 p.2)≤aS.E fun p => g p.1 p.2*g p.1 p.2+h p.1 p.2*h p.1 p.2 := by
  have W (t) : aP.V (f t) (f t) ≤ sin t^2*aP.E fun p => h t p*h t p := by
    refine (wirt (e t) (by fun_prop) (z t)).trans_eq ?_
    --> ⊢ (aP.E fun x => sin t * h t x * (sin t * h t x)) = sin t ^ 2 * aP.E fun p => h t p * h t p
    rw [←Av.mul]; congr 1; ext; /-> ⊢ sin t * h t x✝ * (sin t * h t x✝) = sin t ^ 2 * (h t x✝ * h t x✝) -/ ring
  have Z (t) (s : sin t=0) : aP.V (f t) (f t)=0 := le_antisymm (by simpa [s] using W t) (by simpa using aP.q (f:=f t) (g:=f t) (by fun_prop) (by fun_prop) 1 0)
  have D := aP.dV a b d
  --> D : ∀ (r : ℝ), HasDerivAt (fun r => aP.V (f r) (f r)) (2 * aP.V (f r) (g r)) r
  have A := ftc (P:=fun t => cos t*aP.V (f t) (f t)) (f:=fun t => sin t*(aP.V (g t) (g t)+aP.E (fun p => h t p*h t p)-2*aP.V (f t) (f t))) pi_pos.le (continuous_cos.mul (dct D)).continuousOn (by unfold Av.V; fun_prop) fun t k => by
    --> t : ℝ;  k : t ∈ Set.Ioo 0 π
    --> ⊢ ∃ v, HasDerivAt (fun t => cos t * aP.V (f t) (f t)) v t ∧ v ≤ sin t * ((aP.V (g t) (g t) + aP.E fun p => h t p * h t p) - 2 * aP.V (f t) (f t))
    refine ⟨_,(hasDerivAt_cos t).fun_mul (D t),le_of_mul_le_mul_left ?_ (sin_pos_of_mem_Ioo k)⟩
    --> ⊢ sin t * (-sin t * aP.V (f t) (f t) + cos t * (2 * aP.V (f t) (g t))) ≤ sin t * (sin t * …)
    linear_combination aP.q (f:=f t) (g:=g t) (by fun_prop) (by fun_prop) (cos t) (-sin t)+W t+aP.V (f t) (f t)*sin_sq_add_cos_sq t
  --> A : cos π * aP.V (f π) (f π) - cos 0 * aP.V (f 0) (f 0) ≤ ∫ (x : ℝ) in 0..π, sin x * ((aP.V (g x) (g x) + aP.E fun p => h x p * h x p) - 2 * aP.V (f x) (f x))
  simp only [Z 0 sin_zero,Z π sin_pi,mul_zero,sub_self] at A
  --> A : 0 ≤ ∫ (x : ℝ) in 0..π, sin x * ((aP.V (g x) (g x) + aP.E fun p => h x p * h x p) - 2 * aP.V (f x) (f x))
  replace A := div_nonneg A zero_le_two
  --> A : 0 ≤ (∫ (x : ℝ) in 0..π, sin x * ((aP.V (g x) (g x) + aP.E fun p => h x p * h x p) - 2 * aP.V (f x) (f x))) / 2
  rw [←aTE] at A
  --> A : 0 ≤ aT.E fun x => (aP.V (g x) (g x) + aP.E fun p => h x p * h x p) - 2 * aP.V (f x) (f x)
  obtain ⟨m,M⟩ : ∃ m, aT.E (fun t => aP.E (f t))=m := ⟨_,rfl⟩
  have B := add_nonneg A (leg (fun t => (aP.d a b d t).add_const (-m)) (by fun_prop) (by rw [aT.add (by fun_prop) (by fun_prop),M,Av.const]; /-> ⊢ m + -m = 0 -/ ring))
  --> B : 0 ≤ (aT.E fun x => (aP.V (g x) (g x) + aP.E fun p => h x p * h x p) - 2 * aP.V (f x) (f x)) + aT.E fun x => aP.E (g x) ^ 2 - 2 * (aP.E (f x) + -m) ^ 2
  unfold Av.V at B ⊢
  --> B : 0 ≤ (aT.E fun x => ((aP.E fun x_1 => g x x_1 * g x x_1) - aP.E (g x) * aP.E (g x) + aP.E fun p => h x p * h x p) - 2 * ((aP.E fun x_1 => f x x_1 * f x x_1) - aP.E (f x) * aP.E (f x))) + …
  --> ⊢ 2 * ((aS.E fun x => (fun p => f p.1 p.2) x * (fun p => f p.1 p.2) x) - (aS.E fun p => f p.1 p.2) * aS.E fun p => f p.1 p.2) ≤ …
  rw [←aT.add (by fun_prop) (by fun_prop)] at B
  --> B : 0 ≤ aT.E fun x => … + (aP.E (g x) ^ 2 - 2 * (aP.E (f x) + -m) ^ 2)
  replace B : 0≤aT.E fun t => aP.E (fun p => g t p*g t p)+aP.E (fun p => h t p*h t p)+(-2)*aP.E (fun p => f t p*f t p)+4*m*aP.E (f t)+(-2*m^2) := B.trans_eq (by congr 1; ext; /-> ⊢ ((aP.E fun x => g x✝ x * g x✝ x) - aP.E (g x✝) * aP.E (g x✝) + aP.E fun p => h x✝ p * h x✝ p) - 2 * ((aP.E fun x => f x✝ x * f x✝ x) - aP.E (f x✝) * aP.E (f x✝)) + (aP.E (g x✝) ^ 2 - 2 * (aP.E (f x✝) + -m) ^ 2) = (((aP.E fun p => g x✝ p * g x✝ p) + aP.E fun p => h x✝ p * h x✝ p) + -2 * aP.E fun p => f x✝ p * f x✝ p) + 4 * m * aP.E (f x✝) + -2 * m ^ 2 -/ ring)
  simp (disch:=fun_prop) only [aSE,Av.add,Av.mul,Av.const,M] at B ⊢
  --> B : 0 ≤ (((aT.E fun x => aP.E fun p => g x p * g x p) + aT.E fun x => aP.E fun p => h x p * h x p) + -2 * aT.E fun x => aP.E fun p => f x p * f x p) + 4 * m * m + -2 * m ^ 2
  --> ⊢ 2 * ((aT.E fun t => aP.E fun p => f t p * f t p) - m * m) ≤ (aT.E fun t => aP.E fun p => g t p * g t p) + aT.E fun t => aP.E fun p => h t p * h t p
  linarith
def v3 (a b c : ℝ) : Space := a•ee 0+b•ee 1+c•ee 2
def om (p : ℝ×ℝ) := v3 (cos p.1) (sin p.1*cos p.2) (sin p.1*sin p.2)
@[fun_prop] lemma omC : Continuous om := by unfold om v3; fun_prop
lemma omN {r : ℝ} (h : 0≤r) (p) : ‖r•om p‖=r := by
  have : ‖om p‖^2=1 := by rw [nsq]; simp [om,v3,ee,Fin.sum_univ_three,mul_pow,cos_sq']; ring
  rw [norm_smul,(pow_eq_one_iff_of_nonneg (norm_nonneg _) two_ne_zero).1 this]; simpa
lemma v3d {a b c : ℝ → ℝ} {u v w x} (h : HasDerivAt a u x) (k : HasDerivAt b v x) (l : HasDerivAt c w x) : HasDerivAt (fun x => v3 (a x) (b x) (c x)) (v3 u v w) x := ((h.smul_const _).add (k.smul_const _)).add (l.smul_const _)
lemma poinS {f : Space → ℝ} (s : Sm f) (r : ℝ) : 2*aS.V (fun p => f (r•om p)) (fun p => f (r•om p))+r^2*aS.E (fun p => fderiv ℝ f (r•om p) (om p)*fderiv ℝ f (r•om p) (om p))≤r^2*aS.E fun p => G2 f (r•om p) := by
  have c := s.c
  --> c : Continuous f
  have k := s.1.continuous_fderiv (by simp)
  --> k : Continuous (fderiv ℝ f)
  have k2 : Continuous fun p : ℝ×ℝ => fderiv ℝ f (r•om (p.1,p.2)) := k.comp (by fun_prop)
  have D (x) := (s.1.differentiable (by simp) x).hasFDerivAt
  --> D : ∀ (x : Space), HasFDerivAt f (fderiv ℝ f x) x
  have DD {u : ℝ → Space} {v t} (h : HasDerivAt u v t) : HasDerivAt (fun t => f (r•u t)) (fderiv ℝ f (r•u t) (r•v)) t := by
    have := (D _).comp_hasDerivAt t (h.const_smul r); /-> this : HasDerivAt (f ∘ (r • u)) ((fderiv ℝ f ((r • u) t)) (r • v)) t -/ exact this
  have := poin (f:=fun t p => f (r•om (t,p))) (g:=fun t p => fderiv ℝ f (r•om (t,p)) (r•v3 (-sin t) (cos t*cos p) (cos t*sin p))) (h:=fun t p => fderiv ℝ f (r•om (t,p)) (r•v3 0 (-sin p) (cos p))) (by fun_prop) (k2.clm_apply (by unfold v3; fun_prop)) (k2.clm_apply (by unfold v3; /-> ⊢ Continuous fun p => r • (0 • ee 0 + -sin p.2 • ee 1 + cos p.2 • ee 2) -/ fun_prop))
    (fun t p => DD (u:=fun t => om (t,p)) ((v3d (hasDerivAt_cos t) ((hasDerivAt_sin t).mul_const (cos p)) ((hasDerivAt_sin t).mul_const (sin p)))))
    (fun t p => (DD (u:=fun p => om (t,p)) ((v3d (hasDerivAt_const p (cos t)) ((hasDerivAt_cos p).const_mul (sin t)) ((hasDerivAt_sin p).const_mul (sin t))))).congr_deriv (by simp [om,v3]; ring)) (by simp [om])
  --> this : (2 * aS.V (fun p => f (r • om (p.1, p.2))) fun p => f (r • om (p.1, p.2))) ≤ aS.E fun p => (fderiv ℝ f (r • om (p.1, p.2))) (r • v3 (-sin p.1) (cos p.1 * cos p.2) (cos p.1 * sin p.2)) * (fderiv ℝ f (r • om (p.1, p.2))) (r • v3 (-sin p.1) (cos p.1 * cos p.2) (cos p.1 * sin p.2)) + (fderiv ℝ f (r • om (p.1, p.2))) (r • v3 0 (-sin p.2) (cos p.2)) * (fderiv ℝ f (r • om (p.1, p.2))) (r • v3 0 (-sin p.2) (cos p.2))
  refine (add_le_add this le_rfl).trans_eq ?_
  --> ⊢ ((aS.E fun p => (fderiv ℝ f (r • om (p.1, p.2))) (r • v3 (-sin p.1) (cos p.1 * cos p.2) (cos p.1 * sin p.2)) * (fderiv ℝ f (r • om (p.1, p.2))) (r • v3 (-sin p.1) (cos p.1 * cos p.2) (cos p.1 * sin p.2)) + (fderiv ℝ f (r • om (p.1, p.2))) (r • v3 0 (-sin p.2) (cos p.2)) * (fderiv ℝ f (r • om (p.1, p.2))) (r • v3 0 (-sin p.2) (cos p.2))) + …) = …
  rw [←Av.mul,←Av.mul,←aS.add (by unfold v3; fun_prop) (by fun_prop)]
  congr 1; ext p
  --> p : ℝ × ℝ
  --> ⊢ … + r ^ 2 * ((fderiv ℝ f (r • om p)) (om p) * (fderiv ℝ f (r • om p)) (om p)) = r ^ 2 * G2 f (r • om p)
  simp only [G2,Fin.sum_univ_three,Prod.mk.eta]
  --> ⊢ (fderiv ℝ f (r • om p)) … * (fderiv ℝ f (r • om p)) … + (fderiv ℝ f (r • om p)) (r • v3 0 (-sin p.2) (cos p.2)) * (fderiv ℝ f (r • om p)) (r • v3 0 (-sin p.2) (cos p.2)) + … = r ^ 2 * ((fderiv ℝ f (r • om p)) (ee 0) ^ 2 + (fderiv ℝ f (r • om p)) (ee 1) ^ 2 + (fderiv ℝ f (r • om p)) (ee 2) ^ 2)
  generalize fderiv ℝ f _=L
  --> L : Space →L[ℝ] ℝ
  --> ⊢ L … * L … + L (r • v3 0 (-sin p.2) (cos p.2)) * L (r • v3 0 (-sin p.2) (cos p.2)) + r ^ 2 * (L (om p) * L (om p)) = r ^ 2 * (L (ee 0) ^ 2 + L (ee 1) ^ 2 + L (ee 2) ^ 2)
  simp only [om,v3,map_add,map_smul,smul_eq_mul]
  have := sin_sq_add_cos_sq p.1
  --> this : sin p.1 ^ 2 + cos p.1 ^ 2 = 1  ⊢ (long)
  have := sin_sq_add_cos_sq p.2
  --> this : sin p.2 ^ 2 + cos p.2 ^ 2 = 1  ⊢ (long)
  ring_nf; simp only [cos_sq']; ring
lemma pol (f : ℝ → ℝ → ENNReal) (m : Measurable fun p : ℝ×ℝ => f p.1 p.2) : ∫⁻ x, ∫⁻ y, f x y=∫⁻ r in Set.Ioi 0, ∫⁻ t in Set.Ioo (-π) π, .ofReal r*f (r*cos t) (r*sin t) := by
  refine (lintegral_prod _ m.aemeasurable).symm.trans ((lintegral_comp_polarCoord_symm _).symm.trans ?_)
  exact setLIntegral_prod (μ:=volume) (ν:=volume) (fun p : ℝ×ℝ => .ofReal p.1*f (p.1*cos p.2) (p.1*sin p.2)) (by fun_prop)
lemma sphL (f : Space → ENNReal) (m : Measurable f) : ∫⁻ x, f x=∫⁻ r in Set.Ioi (0:ℝ), ∫⁻ p in aS.K, .ofReal (r^2*sin p.1)*f (r•om p) := by
  have b := (MeasurePreserving.id (volume : Measure ℝ)).prod (MeasurePreserving.symm _ (volume_preserving_finTwoArrow ℝ))
  --> b : MeasurePreserving (Prod.map id ⇑MeasurableEquiv.finTwoArrow.symm) (volume.prod volume) (volume.prod volume)
  have a := (PiLp.volume_preserving_toLp (Fin 3)).comp (((volume_preserving_piFinSuccAbove (fun _ : Fin 3 => ℝ) 0).symm _).comp b)
  --> a : MeasurePreserving (WithLp.toLp 2 ∘ ⇑(MeasurableEquiv.piFinSuccAbove (fun x => ℝ) 0).symm ∘ Prod.map id ⇑MeasurableEquiv.finTwoArrow.symm) (volume.prod volume) volume
  replace a : MeasurePreserving (fun p : ℝ×ℝ×ℝ => v3 p.1 p.2.1 p.2.2) (volume.prod (volume.prod volume)) volume := by
    refine a.congr (by unfold v3; fun_prop) (.of_forall fun p => ?_)
    --> p : ℝ × ℝ × ℝ
    --> ⊢ (WithLp.toLp 2 ∘ ⇑(MeasurableEquiv.piFinSuccAbove (fun x => ℝ) 0).symm ∘ Prod.map id ⇑MeasurableEquiv.finTwoArrow.symm) p = (fun p => v3 p.1 p.2.1 p.2.2) p
    ext i; /-> i : Fin 3  ⊢ (… p).ofLp i = ((fun p => v3 p.1 p.2.1 p.2.2) p).ofLp i -/ fin_cases i <;> simp [v3,ee] <;> rfl
  rw [←a.lintegral_comp m]
  --> ⊢ ∫⁻ (a : ℝ × ℝ × ℝ), f (v3 a.1 a.2.1 a.2.2) ∂volume.prod (volume.prod volume) = …
  trans ∫⁻ z, ∫⁻ r, ∫⁻ t in Set.Ioo (-π) π, .ofReal r*f (v3 z (r*cos t) (r*sin t))
  --> ⊢ … = ∫⁻ (z : ℝ) (r : ℝ), ∫⁻ (t : ℝ) in Set.Ioo (-π) π, ENNReal.ofReal r * f (v3 z (r * cos t) (r * sin t))
  · rw [lintegral_prod _ (by unfold v3; /-> ⊢ AEMeasurable (fun a => f (a.1 • ee 0 + a.2.1 • ee 1 + a.2.2 • ee 2)) (volume.prod (volume.prod volume)) -/ fun_prop)]
    --> ⊢ ∫⁻ (x : ℝ), ∫⁻ (y : ℝ × ℝ), f (v3 (x, y).1 (x, y).2.1 (x, y).2.2) ∂volume.prod volume = …
    congr 1; ext z
    --> z : ℝ  ⊢ ∫⁻ (y : ℝ × ℝ), f (v3 (z, y).1 (z, y).2.1 (z, y).2.2) ∂volume.prod volume = ∫⁻ (r : ℝ), …
    rw [lintegral_prod _ (by unfold v3; fun_prop),pol _ (by unfold v3; /-> ⊢ Measurable fun p => f ((z, p.1, p.2).1 • ee 0 + (z, p.1, p.2).2.1 • ee 1 + (z, p.1, p.2).2.2 • ee 2) -/ fun_prop)]
    --> ⊢ ∫⁻ (r : ℝ) in Set.Ioi 0, ∫⁻ (t : ℝ) in Set.Ioo (-π) π, ENNReal.ofReal r * f (v3 (z, r * cos t, r * sin t).1 (z, r * cos t, r * sin t).2.1 (z, r * cos t, r * sin t).2.2) = …
    refine setLIntegral_eq_of_support_subset (Function.support_subset_iff'.2 fun r h => ?_)
    --> r : ℝ;  h : r ∉ Set.Ioi 0
    --> ⊢ ∫⁻ (t : ℝ) in Set.Ioo (-π) π, ENNReal.ofReal r * f (v3 (z, r * cos t, r * sin t).1 (z, r * cos t, r * sin t).2.1 (z, r * cos t, r * sin t).2.2) = 0
    simp [ENNReal.ofReal_of_nonpos (not_lt.1 h)]
  --> ⊢ ∫⁻ (z : ℝ) (r : ℝ), ∫⁻ (t : ℝ) in Set.Ioo (-π) π, ENNReal.ofReal r * f (v3 z (r * cos t) (r * sin t)) = …
  rw [pol _ (Measurable.lintegral_prod_right (by unfold v3 Function.uncurry; /-> ⊢ Measurable fun a => (fun x y => ENNReal.ofReal x.2 * f (x.1 • ee 0 + (x.2 * cos y) • ee 1 + (x.2 * sin y) • ee 2)) a.1 a.2 -/ fun_prop))]
  --> ⊢ ∫⁻ (r : ℝ) in Set.Ioi 0, ∫⁻ (t : ℝ) in Set.Ioo (-π) π, ENNReal.ofReal r * ∫⁻ (t_1 : ℝ) in Set.Ioo (-π) π, ENNReal.ofReal (r * sin t) * f (v3 (r * cos t) (r * sin t * cos t_1) (r * sin t * sin t_1)) = …
  refine setLIntegral_congr_fun measurableSet_Ioi fun r (h : 0<r) => ?_
  --> r : ℝ;  h : 0 < r
  --> ⊢ ∫⁻ (t : ℝ) in Set.Ioo (-π) π, ENNReal.ofReal r * ∫⁻ (t_1 : ℝ) in Set.Ioo (-π) π, ENNReal.ofReal (r * sin t) * f (v3 (r * cos t) (r * sin t * cos t_1) (r * sin t * sin t_1)) = ∫⁻ (p : ℝ × ℝ) in aS.K, ENNReal.ofReal (r ^ 2 * sin p.1) * f (r • om p)
  refine .trans ?_ (setLIntegral_prod _ (by fun_prop)).symm
  --> ⊢ … = ∫⁻ (x : ℝ) in aT.K, ∫⁻ (y : ℝ) in aP.K, ENNReal.ofReal (r ^ 2 * sin (x, y).1) * f (r • om (x, y))
  simp only [aT,aP,←restrict_Ioo_eq_restrict_Icc]
  --> ⊢ … = ∫⁻ (x : ℝ) in Set.Ioo 0 π, ∫⁻ (y : ℝ) in Set.Ioo (-π) π, ENNReal.ofReal (r ^ 2 * sin x) * f (r • om (x, y))
  rw [←lintegral_indicator measurableSet_Ioo,←lintegral_indicator measurableSet_Ioo]
  --> ⊢ ∫⁻ (a : ℝ), (Set.Ioo (-π) π).indicator (fun t => …) a = ∫⁻ (a : ℝ), (Set.Ioo 0 π).indicator (fun x => …) a
  congr 1; ext t
  --> t : ℝ  ⊢ (Set.Ioo (-π) π).indicator … t = (Set.Ioo 0 π).indicator … t
  simp only [Set.indicator,Set.mem_Ioo]
  --> ⊢ (if -π < t ∧ t < π then … else 0) = if 0 < t ∧ t < π then ∫⁻ (y : ℝ) in Set.Ioo (-π) π, ENNReal.ofReal (r ^ 2 * sin t) * f (r • om (t, y)) else 0
  split_ifs with u v v
  --> u : -π < t ∧ t < π;  v : 0 < t ∧ t < π
  --> ⊢ ENNReal.ofReal r * ∫⁻ (t_1 : ℝ) in Set.Ioo (-π) π, ENNReal.ofReal (r * sin t) * f (v3 (r * cos t) (r * sin t * cos t_1) (r * sin t * sin t_1)) = ∫⁻ (y : ℝ) in Set.Ioo (-π) π, ENNReal.ofReal (r ^ 2 * sin t) * f (r • om (t, y))
  · rw [←lintegral_const_mul' _ _ (by simp)]
    --> ⊢ ∫⁻ (a : ℝ) in Set.Ioo (-π) π, ENNReal.ofReal r * (ENNReal.ofReal (r * sin t) * f (v3 (r * cos t) (r * sin t * cos a) (r * sin t * sin a))) = …
    congr 1; ext p
    --> p : ℝ
    --> ⊢ ENNReal.ofReal r * (ENNReal.ofReal (r * sin t) * f (v3 (r * cos t) (r * sin t * cos p) (r * sin t * sin p))) = ENNReal.ofReal (r ^ 2 * sin t) * f (r • om (t, p))
    rw [←mul_assoc,←ENNReal.ofReal_mul h.le]; congr 2
    --> ⊢ r * (r * sin t) = r ^ 2 * sin t
    · ring
    --> ⊢ v3 (r * cos t) (r * sin t * cos p) (r * sin t * sin p) = r • om (t, p)
    simp only [om,v3]; /-> ⊢ (r * cos t) • ee 0 + (r * sin t * cos p) • ee 1 + (r * sin t * sin p) • ee 2 = r • (cos t • ee 0 + (sin t * cos p) • ee 1 + (sin t * sin p) • ee 2) -/ module
  --> u : -π < t ∧ t < π;  v : ¬(0 < t ∧ t < π)
  --> ⊢ ENNReal.ofReal r * ∫⁻ (t_1 : ℝ) in Set.Ioo (-π) π, ENNReal.ofReal (r * sin t) * f (v3 (r * cos t) (r * sin t * cos t_1) (r * sin t * sin t_1)) = 0
  · simp [ENNReal.ofReal_of_nonpos (mul_nonpos_of_nonneg_of_nonpos h.le (sin_nonpos_of_nonpos_of_neg_pi_le (not_lt.1 fun k => v ⟨k,u.2⟩) u.1.le))]
  --> u : ¬(-π < t ∧ t < π);  v : 0 < t ∧ t < π
  --> ⊢ 0 = ∫⁻ (y : ℝ) in Set.Ioo (-π) π, ENNReal.ofReal (r ^ 2 * sin t) * f (r • om (t, y))
  · exact (u ⟨by linarith [v.1,v.2],v.2⟩).elim
  --> u : ¬(-π < t ∧ t < π);  v : ¬(0 < t ∧ t < π)  ⊢ 0 = 0
  rfl
lemma sph {f : Space → ℝ} (i : Integrable f) : IntegrableOn (fun r : ℝ => r^2*aS.E fun p => f (r•om p)) (Set.Ioi 0) ∧ (∫ x, f x)/(4*π)=∫ r in Set.Ioi (0:ℝ), r^2*aS.E fun p => f (r•om p) := by
  have e : (volume : Measure Space)=.map (fun q : ℝ×ℝ×ℝ => q.1•om q.2) (((volume.restrict (Set.Ioi 0)).prod (volume.restrict aS.K)).withDensity fun q => .ofReal (q.1^2*sin q.2.1)) := by
    refine Measure.ext_of_lintegral _ fun f m => ?_
    --> i : Integrable f✝ volume;  f : Space → ENNReal;  m : Measurable f
    --> ⊢ ∫⁻ (a : Space), f a = ∫⁻ (a : Space), f a ∂…
    rw [sphL f m,lintegral_map m (by fun_prop),lintegral_withDensity_eq_lintegral_mul _ (by fun_prop) (by fun_prop),lintegral_prod _ (by fun_prop)]; /-> ⊢ ∫⁻ (r : ℝ) in Set.Ioi 0, ∫⁻ (p : ℝ × ℝ) in aS.K, ENNReal.ofReal (r ^ 2 * sin p.1) * f (r • om p) = ∫⁻ (x : ℝ) in Set.Ioi 0, ∫⁻ (y : ℝ × ℝ) in aS.K, ((fun q => …) * fun a => f (a.1 • om a.2)) (x, y) -/ rfl
  rw [e] at i ⊢
  --> i : Integrable f (Measure.map (fun q => q.1 • om q.2) (((volume.restrict (Set.Ioi 0)).prod (volume.restrict aS.K)).withDensity fun q => ENNReal.ofReal (q.1 ^ 2 * sin q.2.1)))
  --> ⊢ … ∧ (∫ (x : Space), f x ∂Measure.map (fun q => q.1 • om q.2) (((volume.restrict (Set.Ioi 0)).prod (volume.restrict aS.K)).withDensity fun q => ENNReal.ofReal (q.1 ^ 2 * sin q.2.1))) / (4 * π) = …
  have j := (integrable_withDensity_iff_integrable_smul' (by fun_prop) (by simp)).1 (i.comp_measurable (by fun_prop))
  --> j : Integrable (fun x => (ENNReal.ofReal (x.1 ^ 2 * sin x.2.1)).toReal • (f ∘ fun q => q.1 • om q.2) x) ((volume.restrict (Set.Ioi 0)).prod (volume.restrict aS.K))
  simp only [Function.comp] at j
  --> j : Integrable (fun x => … • f (x.1 • om x.2)) …
  rw [integral_map (by fun_prop) i.1,integral_withDensity_eq_integral_toReal_smul (by fun_prop) (by simp),integral_prod _ j,←integral_div]
  --> ⊢ … ∧ ∫ (a : ℝ) in Set.Ioi 0, (∫ (y : ℝ × ℝ) in aS.K, (ENNReal.ofReal ((a, y).1 ^ 2 * sin (a, y).2.1)).toReal • f ((a, y).1 • om (a, y).2)) / (4 * π) = …
  have (r : ℝ) : r^2*aS.E (fun p => f (r•om p))=(∫ p in aS.K, (ENNReal.ofReal (r^2*sin p.1)).toReal•f (r•om p))/(4*π) := by
    rw [←Av.mul,←integral_div]
    --> ⊢ (aS.E fun x => r ^ 2 * f (r • om x)) = ∫ (a : ℝ × ℝ) in aS.K, (ENNReal.ofReal (r ^ 2 * sin a.1)).toReal • f (r • om a) / (4 * π)
    refine setIntegral_congr_fun aS.k.measurableSet fun p h => ?_
    --> p : ℝ × ℝ;  h : p ∈ aS.K
    --> ⊢ aS.w p * (fun x => r ^ 2 * f (r • om x)) p = (ENNReal.ofReal (r ^ 2 * sin p.1)).toReal • f (r • om p) / (4 * π)
    rw [ENNReal.toReal_ofReal (mul_nonneg (sq_nonneg _) (sin_nonneg_of_mem_Icc h.1))]
    --> ⊢ aS.w p * (fun x => r ^ 2 * f (r • om x)) p = (r ^ 2 * sin p.1) • f (r • om p) / (4 * π)
    simp [aS,aT,aP]; /-> ⊢ sin p.1 / 2 * (π + π)⁻¹ * (r ^ 2 * f (r • om p)) = r ^ 2 * sin p.1 * f (r • om p) / (4 * π) -/ ring
  simp only [this,and_true]
  --> ⊢ IntegrableOn (fun r => (∫ (p : ℝ × ℝ) in aS.K, (ENNReal.ofReal (r ^ 2 * sin p.1)).toReal • f (r • om p)) / (4 * π)) (Set.Ioi 0) volume
  exact j.integral_prod_left.div_const _
end
noncomputable section
open MeasureTheory Real Numerics Finset
set_option maxHeartbeats 400000
lemma mnL {a b t x y : ℝ} (h : a≤t) (k : t≤b) (p : 0≤t) (l : x≤y) : mn a b x≤t*y := by
  rw [mn,min_le_iff]; /-> ⊢ a * x ≤ t * y ∨ b * x ≤ t * y -/ rcases le_total 0 x with e|e <;> [left;right] <;> nlinarith
lemma mxL {a b t x y : ℝ} (h : a≤t) (k : t≤b) (p : 0≤t) (l : y≤x) : t*y≤ mx a b x := by
  rw [mx,le_max_iff]; /-> ⊢ t * y ≤ a * x ∨ t * y ≤ b * x -/ rcases le_total 0 x with e|e <;> [right;left] <;> nlinarith
lemma rsB (j) {i r} (h : gr 0 i≤r) (k : r≤gr 0 (i+1)) : rlo j i≤rs j r ∧ rs j r≤rhi j i := by
  have m {a b} (h : a≤b) : ramp a≤ramp b := by unfold ramp; /-> ⊢ min 1 (max 0 (a * 1000000 - 1)) ≤ min 1 (max 0 (b * 1000000 - 1)) -/ gcongr
  have p : 0≤ramp r := by unfold ramp; /-> ⊢ 0 ≤ min 1 (max 0 (r * 1000000 - 1)) -/ positivity
  have : |spl j (gr 0 i)-spl j r|≤lip j (gr 0 i) (gr 0 (i+1)) := by
    rw [spl,spl,←sum_sub_distrib]
    --> ⊢ |∑ x ∈ range nS, (sc j x * max (min (kn x) 2.75 - gr 0 i) 0 - sc j x * max (min (kn x) 2.75 - r) 0)| ≤ lip j (gr 0 i) (gr 0 (i + 1))
    refine (abs_sum_le_sum_abs _ _).trans (sum_le_sum fun a _ => ?_)
    --> a : ℕ;  x✝ : a ∈ range nS
    --> ⊢ |sc j a * max (min (kn a) 2.75 - gr 0 i) 0 - sc j a * max (min (kn a) 2.75 - r) 0| ≤ |sc j a| * (max (min (kn a) 2.75 - gr 0 i) 0 - max (min (kn a) 2.75 - gr 0 (i + 1)) 0)
    rw [←mul_sub,abs_mul,abs_of_nonneg (sub_nonneg.2 (by gcongr))]; /-> ⊢ |sc j a| * (max (min (kn a) 2.75 - gr 0 i) 0 - max (min (kn a) 2.75 - r) 0) ≤ … -/ gcongr
  rw [abs_le] at this
  --> this : -lip j (gr 0 i) (gr 0 (i + 1)) ≤ spl j (gr 0 i) - spl j r ∧ spl j (gr 0 i) - spl j r ≤ lip j (gr 0 i) (gr 0 (i + 1))
  exact ⟨mnL (m h) (m k) p (by linarith),mxL (m h) (m k) p (by linarith)⟩
lemma chiM {a b} (h : 0≤a) (k : a≤b) : chi a≤chi b := sub_le_sub_left (gsA 7 h k) _
lemma chi1 (a) : chi a≤1 := sub_le_self _ (gs0 ..)
lemma chi3 (F : Facts) {a} (h : 0≤a) : 0.3<chi a := F.f6.1.trans_le (chiM le_rfl h)
lemma chi0 (F : Facts) {a} (h : 0≤a) : 0<chi a := by linarith [chi3 F h]
lemma chiQ (F : Facts) {a} (h : 0≤a) : 0≤1-chi a^2 := by nlinarith [chi0 F h,chi1 a]
lemma rsZ (j) {r : ℝ} (h : 2.797≤r) : rs j r=0 := by
  refine mul_eq_zero_of_right _ (sum_eq_zero fun i _ => mul_eq_zero_of_right _ (max_eq_right ?_))
  --> i : ℕ;  x✝ : i ∈ range nS  ⊢ min (kn i) 2.75 - r ≤ 0
  linarith [min_le_right (kn i) 2.75]
lemma psd {a b c : ℝ} (h : 0<a) (k : 0<a*c-b^2) (x y : ℝ) : 0≤a*x^2-2*b*x*y+c*y^2 := by
  apply le_of_mul_le_mul_left _ h
  --> ⊢ a * 0 ≤ a * (a * x ^ 2 - 2 * b * x * y + c * y ^ 2)
  linarith [sq_nonneg (a*x-b*y),mul_nonneg k.le (sq_nonneg y)]
lemma lin2 {a b u v w : ℝ} (h : a≤u) (k : u≤b) (p : a*v≤w) (q : b*v≤w) : u*v≤w := by rcases le_total 0 v with e|e <;> nlinarith
lemma rad1 (F : Facts) {M N V C D G y : ℝ → ℝ} (m : ∀ r, HasDerivAt M (N r) r) (v : ∀ r, HasDerivAt V (2*C r) r) (Y : ∀ r, HasDerivAt y (r^2*rs 1 r*M r) r) (y0 : y (gr 0 1)=0) (g : Continuous G) (q : ∀ r a b, 0≤a^2*V r+2*a*b*C r+b^2*D r) (P : ∀ r, 2*V r+r^2*(D r+N r^2)≤r^2*G r) :
 -y (gr 0 n0)^2≤∫ r in gr 0 1..gr 0 n0, r^2*((1-chi r^2)/2*G r+ -(cap r*rs 0 r)*(V r+M r^2)) := by
  have cm := dct m
  --> cm : Continuous M
  have cv := dct v
  --> cv : Continuous V
  have V0 (r) : 0≤V r := by simpa using q r 1 0
  set I := fun r : ℝ => r^2*((1-chi r^2)/2*G r+ -(cap r*rs 0 r)*(V r+M r^2))
  --> ⊢ -y (gr 0 n0) ^ 2 ≤ intervalIntegral I (gr 0 1) (gr 0 n0) volume
  have ci : Continuous I := by fun_prop
  let H (p : ℕ → ℝ) (r) := p 0*M r^2+p 1*(2*(M r*y r))+p 2*y r^2+p 3*V r
  have (i) (h : 1≤ i) : i≤n0 → H (ric · i) (gr 0 i)≤∫ r in gr 0 1..gr 0 i, I r := by
    induction i,h using Nat.le_induction with
    --> ⊢ 1 ≤ n0 → H (fun x => ric x 1) (gr 0 1) ≤ ∫ (r : ℝ) in gr 0 1..gr 0 1, I r
    | base => intro _; simp [H,y0]; /-> a✝ : 1 ≤ n0  ⊢ ric 0 1 * M (gr 0 1) ^ 2 + ric 3 1 * V (gr 0 1) ≤ 0 -/ nlinarith [F.f9.1,F.f9.2.1,V0 (gr 0 1),sq_nonneg (M (gr 0 1))]
    | succ i h ih =>
      --> ih : i ≤ n0 → H (fun x => ric x i) (gr 0 i) ≤ ∫ (r : ℝ) in gr 0 1..gr 0 i, I r
      --> ⊢ i + 1 ≤ n0 → H (fun x => ric x (i + 1)) (gr 0 (i + 1)) ≤ ∫ (r : ℝ) in gr 0 1..gr 0 (i + 1), I r
      intro k
      --> k : i + 1 ≤ n0
      have L := F.f7 i k
      --> L : gr 0 i < gr 0 (i + 1)
      let p (r j) := ric j i+(r-gr 0 i)*sl j i
      have pd (r j) : HasDerivAt (p · j) (sl j i) r := ((((hasDerivAt_id' r).sub_const _).mul_const _).const_add _).congr_deriv (one_mul _)
      have p0 : p (gr 0 i)=(ric · i) := by simp [p]
      have p1 : p (gr 0 (i+1))=(ric · (i+1)) := by simp [p,sl,mul_div_cancel₀ _ (sub_pos.2 L).ne']
      have d (r) := ((((pd r 0).fun_mul ((m r).fun_pow 2)).fun_add ((pd r 1).fun_mul (((m r).fun_mul (Y r)).const_mul 2))).fun_add ((pd r 2).fun_mul ((Y r).fun_pow 2))).fun_add ((pd r 3).fun_mul (v r))
      --> d : ∀ (r : ℝ), HasDerivAt (fun i => p i 0 * M i ^ 2 + p i 1 * (2 * (M i * y i)) + p i 2 * y i ^ 2 + p i 3 * V i) (sl 0 i * M r ^ 2 + p r 0 * (↑2 * M r ^ (2 - 1) * N r) + (sl 1 i * (2 * (M r * y r)) + p r 1 * (2 * (N r * y r + M r * (r ^ 2 * rs 1 r * M r)))) + (sl 2 i * y r ^ 2 + p r 2 * (↑2 * y r ^ (2 - 1) * (r ^ 2 * rs 1 r * M r))) + (sl 3 i * V r + p r 3 * (2 * C r))) r
      have := ftc (P:=fun r => H (p r) r) L.le (dct d).continuousOn ci fun r ⟨a,b⟩ => ⟨_,d r,?_⟩
      --> this : H (p (gr 0 (i + 1))) (gr 0 (i + 1)) - H (p (gr 0 i)) (gr 0 i) ≤ ∫ (x : ℝ) in gr 0 i..gr 0 (i + 1), I x
      · rw [←intervalIntegral.integral_add_adjacent_intervals (b:=gr 0 i) (ci.intervalIntegrable _ _) (ci.intervalIntegrable _ _)]
        --> ⊢ … ≤ (∫ (x : ℝ) in gr 0 1..gr 0 i, I x) + ∫ (x : ℝ) in gr 0 i..gr 0 (i + 1), I x
        rw [p0,p1] at this; /-> this : H (fun x => ric x (i + 1)) (gr 0 (i + 1)) - H (fun x => ric x i) (gr 0 i) ≤ … -/ linarith [ih (by omega)]
      --> r : ℝ;  x✝ : r ∈ Set.Ioo (gr 0 i) (gr 0 (i + 1));  a : gr 0 i < r;  b : r < gr 0 (i + 1)
      --> ⊢ sl 0 i * M r ^ 2 + p r 0 * (↑2 * M r ^ (2 - 1) * N r) + (sl 1 i * (2 * (M r * y r)) + p r 1 * (2 * (N r * y r + M r * (r ^ 2 * rs 1 r * M r)))) + (sl 2 i * y r ^ 2 + p r 2 * (↑2 * y r ^ (2 - 1) * (r ^ 2 * rs 1 r * M r))) + (sl 3 i * V r + p r 3 * (2 * C r)) ≤ I r
      have r0 := (gr0 0 i).trans a.le
      --> r0 : 0 ≤ r
      have a2 := pow_le_pow_left₀ (gr0 0 i) a.le 2
      --> a2 : gr 0 i ^ 2 ≤ r ^ 2
      have b2 := pow_le_pow_left₀ r0 b.le 2
      --> b2 : r ^ 2 ≤ gr 0 (i + 1) ^ 2
      let W (p : ℕ → ℝ) := ca i*(D r+N r^2)+cb i*V r-cw i*(V r+M r^2)-H (sl · i) r-2*(p 0*M r*N r+p 1*N r*y r+p 3*C r)
      have E (n) (e : n<2) : r^2*rs 1 r*(2*M r*(ric 1 (i+n)*M r+ric 2 (i+n)*y r))≤W (ric · (i+n)) := by
        have (l) (u : l<2) : uu i l*(2*M r*(ric 1 (i+n)*M r+ric 2 (i+n)*y r))≤W (ric · (i+n)) := by
          obtain ⟨c,s,t,w⟩ := (F.f8 i k n e l u).resolve_left (by omega)
          --> c : ca i > 0;  s : qa i (i + n) (uu i l) > 0;  t : qd i (i + n) (uu i l) > 0
          --> w : sl 3 i + ric 3 (i + n) ^ 2 / ca i + cw i < cb i
          have := add_nonneg (add_nonneg (psd s t (M r) (y r)) (mul_nonneg (sub_pos.2 w).le (V0 r))) (div_nonneg (add_nonneg (q r (ric 3 (i+n)) (-ca i)) (sq_nonneg (ca i*N r-ric 0 (i+n)*M r-ric 1 (i+n)*y r))) c.le)
          --> this : 0 ≤ qa i (i + n) (uu i l) * M r ^ 2 - 2 * (sl 1 i + ric 2 (i + n) * uu i l + ric 0 (i + n) * ric 1 (i + n) / ca i) * M r * y r + (-sl 2 i - ric 1 (i + n) ^ 2 / ca i) * y r ^ 2 + (cb i - (sl 3 i + ric 3 (i + n) ^ 2 / ca i + cw i)) * V r + (ric 3 (i + n) ^ 2 * V r + 2 * ric 3 (i + n) * -ca i * C r + (-ca i) ^ 2 * D r + (ca i * N r - ric 0 (i + n) * M r - ric 1 (i + n) * y r) ^ 2) / ca i
          refine sub_nonneg.1 (this.trans_eq ?_)
          --> ⊢ qa i (i + n) (uu i l) * M r ^ 2 - 2 * (sl 1 i + ric 2 (i + n) * uu i l + ric 0 (i + n) * ric 1 (i + n) / ca i) * M r * y r + (-sl 2 i - ric 1 (i + n) ^ 2 / ca i) * y r ^ 2 + (cb i - (sl 3 i + ric 3 (i + n) ^ 2 / ca i + cw i)) * V r + (ric 3 (i + n) ^ 2 * V r + 2 * ric 3 (i + n) * -ca i * C r + (-ca i) ^ 2 * D r + (ca i * N r - ric 0 (i + n) * M r - ric 1 (i + n) * y r) ^ 2) / ca i = (W fun x => ric x (i + n)) - …
          simp only [W,H,qa]; field_simp; ring
        exact lin2 (mnL a2 b2 (sq_nonneg _) (rsB 1 a.le b.le).1) (mxL a2 b2 (sq_nonneg _) (rsB 1 a.le b.le).2) (this 0 (by simp)) (this 1 (by simp))
      have e0 := E 0 (by simp)
      --> e0 : r ^ 2 * rs 1 r * (2 * M r * (ric 1 (i + 0) * M r + ric 2 (i + 0) * y r)) ≤ W fun x => ric x (i + 0)
      have e1 := E 1 (by simp)
      --> e1 : r ^ 2 * rs 1 r * (2 * M r * (ric 1 (i + 1) * M r + ric 2 (i + 1) * y r)) ≤ W fun x => ric x (i + 1)
      have p2 (j) : ric j (i+1)=p (gr 0 (i+1)) j := (congrFun p1 j).symm
      simp only [W,add_zero] at e0 e1
      --> e1 : … ≤ ca i * (D r + N r ^ 2) + cb i * V r - cw i * (V r + M r ^ 2) - H (fun x => sl x i) r - 2 * (ric 0 (i + 1) * M r * N r + ric 1 (i + 1) * N r * y r + ric 3 (i + 1) * C r)
      --> e0 : r ^ 2 * rs 1 r * (2 * M r * (ric 1 i * M r + ric 2 i * y r)) ≤ ca i * (D r + N r ^ 2) + cb i * V r - cw i * (V r + M r ^ 2) - H (fun x => sl x i) r - 2 * (ric 0 i * M r * N r + ric 1 i * N r * y r + ric 3 i * C r)
      rw [p2 0,p2 1,p2 2,p2 3] at e1
      --> e1 : r ^ 2 * rs 1 r * (2 * M r * (p (gr 0 (i + 1)) 1 * M r + p (gr 0 (i + 1)) 2 * y r)) ≤ … - 2 * (p (gr 0 (i + 1)) 0 * M r * N r + p (gr 0 (i + 1)) 1 * N r * y r + p (gr 0 (i + 1)) 3 * C r)
      have e : r^2*rs 1 r*(2*M r*(p r 1*M r+p r 2*y r))≤W (p r) := by
        apply le_of_mul_le_mul_left _ (sub_pos.2 L)
        --> ⊢ (gr 0 (i + 1) - gr 0 i) * (r ^ 2 * rs 1 r * …) ≤ (gr 0 (i + 1) - gr 0 i) * W (p r)
        simp only [W,p] at e0 e1 ⊢
        --> e1 : r ^ 2 * rs 1 r * (2 * M r * ((ric 1 i + (gr 0 (i + 1) - gr 0 i) * sl 1 i) * M r + (ric 2 i + (gr 0 (i + 1) - gr 0 i) * sl 2 i) * y r)) ≤ … - 2 * ((ric 0 i + (gr 0 (i + 1) - gr 0 i) * sl 0 i) * M r * N r + (ric 1 i + (gr 0 (i + 1) - gr 0 i) * sl 1 i) * N r * y r + (ric 3 i + (gr 0 (i + 1) - gr 0 i) * sl 3 i) * C r)
        --> ⊢ (gr 0 (i + 1) - gr 0 i) * (r ^ 2 * rs 1 r * (2 * M r * ((ric 1 i + (r - gr 0 i) * sl 1 i) * M r + (ric 2 i + (r - gr 0 i) * sl 2 i) * y r))) ≤ (gr 0 (i + 1) - gr 0 i) * (ca i * (D r + N r ^ 2) + cb i * V r - cw i * (V r + M r ^ 2) - H (fun x => sl x i) r - 2 * ((ric 0 i + (r - gr 0 i) * sl 0 i) * M r * N r + (ric 1 i + (r - gr 0 i) * sl 1 i) * N r * y r + (ric 3 i + (r - gr 0 i) * sl 3 i) * C r))
        linear_combination mul_le_mul_of_nonneg_left e0 (sub_pos.2 b).le+mul_le_mul_of_nonneg_left e1 (sub_pos.2 a).le
      have w : _≤cw i := mxL a2 b2 (sq_nonneg _) (mxL (capA b.le) (capA a.le) (cap0 _).le (rsB 0 a.le b.le).2)
      --> w : r ^ 2 * (cap r * rs 0 r) ≤ cw i
      have D0 : 0≤D r := by simpa using q r 0 1
      have := V0 r
      --> this : 0 ≤ V r
      have := chi0 F r0
      --> this : 0 < chi r
      have z : cb i*(2*V r+gr 0 i^2*(D r+N r^2))≤(1-chi r^2)*(r^2*G r) := mul_le_mul (by unfold cb; gcongr; exact chiM r0 b.le) (le_trans (by gcongr _+?_*_) (P r)) (by positivity) (chiQ F r0)
      simp only [W,H,ca] at e
      --> e : … ≤ gr 0 i ^ 2 * cb i / 2 * (D r + N r ^ 2) + cb i * V r - cw i * (V r + M r ^ 2) - (sl 0 i * M r ^ 2 + sl 1 i * (2 * (M r * y r)) + sl 2 i * y r ^ 2 + sl 3 i * V r) - 2 * (p r 0 * M r * N r + p r 1 * N r * y r + p r 3 * C r)
      norm_num [I]
      --> ⊢ sl 0 i * M r ^ 2 + p r 0 * (2 * M r * N r) + … + (sl 2 i * y r ^ 2 + p r 2 * (2 * y r * (r ^ 2 * rs 1 r * M r))) + (sl 3 i * V r + p r 3 * (2 * C r)) ≤ r ^ 2 * ((1 - chi r ^ 2) / 2 * G r + -(cap r * rs 0 r * (V r + M r ^ 2)))
      linear_combination e+z/2+(V r+M r^2)*w
  refine le_trans ?_ (this n0 (by decide) le_rfl)
  --> ⊢ -y (gr 0 n0) ^ 2 ≤ H (fun x => ric x n0) (gr 0 n0)
  obtain ⟨-,-,a,b,c⟩ := F.f9
  --> a : ric 3 n0 > 0;  b : ric 0 n0 > 0;  c : ric 0 n0 * (ric 2 n0 + 1) > ric 1 n0 ^ 2
  simp only [H]
  --> ⊢ -y (gr 0 n0) ^ 2 ≤ ric 0 n0 * M (gr 0 n0) ^ 2 + ric 1 n0 * (2 * (M (gr 0 n0) * y (gr 0 n0))) + ric 2 n0 * y (gr 0 n0) ^ 2 + ric 3 n0 * V (gr 0 n0)
  linarith [psd b (sub_pos.2 c) (M (gr 0 n0)) (-y (gr 0 n0)),mul_nonneg a.le (V0 (gr 0 n0))]
lemma G20 (f x) : 0≤G2 f x := by unfold G2; positivity
lemma rad (F : Facts) {f : Space → ℝ} (s : Sm f) : -(∫ x, rs 1 ‖x‖*f x)^2/(4*π)≤∫ x, (1-chi ‖x‖^2)/2*G2 f x+ -(cap ‖x‖*rs 0 ‖x‖)*f x^2 := by
  let u (r : ℝ) (p) := f (r•om p)
  let v (r : ℝ) (p) := fderiv ℝ f (r•om p) (om p)
  have c := s.c
  --> c : Continuous f
  have g := G2c s
  --> g : Continuous (G2 f)
  have a : Continuous fun p : ℝ×ℝ×ℝ => u p.1 p.2 := by fun_prop
  have b : Continuous fun p : ℝ×ℝ×ℝ => v p.1 p.2 := ((s.1.continuous_fderiv (by simp)).comp (by fun_prop)).clm_apply (by fun_prop)
  have d (r p) : HasDerivAt (u · p) (v r p) r := by
    have := (s.df _).hasFDerivAt.comp_hasDerivAt r ((hasDerivAt_id' r).smul_const (om p))
    --> this : HasDerivAt (f ∘ fun y => y • om p) ((fderiv ℝ f (r • om p)) (1 • om p)) r
    rw [one_smul] at this; /-> this : HasDerivAt (f ∘ fun y => y • om p) ((fderiv ℝ f (r • om p)) (om p)) r -/ exact this
  have cy : Continuous fun r => r^2*rs 1 r*aS.E (u r) := by fun_prop
  have R := rad1 F (G:=fun r => aS.E fun p => G2 f (r•om p)) (aS.d a b d) (aS.dV a b d) (fun r => (cy.integral_hasStrictDerivAt (gr 0 1) r).hasDerivAt) (by simp) (by fun_prop) (fun r => aS.q (f:=u r) (g:=v r) (Continuous.uncurry_left (f:=u) r a) (Continuous.uncurry_left (f:=v) r b)) fun r => le_of_eq_of_le (by simp only [Av.V,u,v]; ring) (poinS s r)
  --> R : -(∫ (x : ℝ) in gr 0 1..gr 0 n0, x ^ 2 * rs 1 x * aS.E (u x)) ^ 2 ≤ ∫ (r : ℝ) in gr 0 1..gr 0 n0, r ^ 2 * (((1 - chi r ^ 2) / 2 * aS.E fun p => G2 f (r • om p)) + -(cap r * rs 0 r) * (aS.V (u r) (u r) + aS.E (u r) ^ 2))
  obtain ⟨-,l,h⟩ := F.f6
  --> l : gr 0 1 < 1e-6;  h : gr 0 n0 > 2.797
  simp only [intervalIntegral.integral_of_le (show gr 0 1≤gr 0 n0 by linarith)] at R
  --> R : -(∫ (x : ℝ) in Set.Ioc (gr 0 1) (gr 0 n0), x ^ 2 * rs 1 x * aS.E (u x) ∂volume) ^ 2 ≤ ∫ (r : ℝ) in Set.Ioc (gr 0 1) (gr 0 n0), … ∂volume
  have S : Set.Ioc (gr 0 1) (gr 0 n0)⊆Set.Ioi 0 := fun r h => (gr0 ..).trans_lt h.1
  have Z (j r) (k : r∉Set.Ioc (gr 0 1) (gr 0 n0)) : rs j r=0 := by
    by_cases e : 2.797≤r
    --> e : 2.797 ≤ r
    · simp [rsZ _ e]
    --> e : ¬2.797 ≤ r
    have : r*1000000-1≤0 := by by_contra; /-> this : ¬r * 1000000 - 1 ≤ 0  ⊢ False -/ exact k ⟨by linarith,by linarith⟩
    simp [rs,ramp,max_eq_left this]
  have A : (∫ x, rs 1 ‖x‖*f x)/(4*π)=∫ r in Set.Ioc (gr 0 1) (gr 0 n0), r^2*rs 1 r*aS.E (u r) := by
    rw [(sph (s.i (by fun_prop))).2,←setIntegral_eq_of_subset_of_forall_diff_eq_zero measurableSet_Ioi S]
    --> ⊢ (∫ (r : ℝ) in Set.Ioi 0, r ^ 2 * aS.E fun p => rs 1 ‖r • om p‖ * f (r • om p)) = ∫ (x : ℝ) in Set.Ioi 0, x ^ 2 * rs 1 x * aS.E (u x) ∂volume
    · exact setIntegral_congr_fun measurableSet_Ioi fun r (h : 0<r) => by simp only [omN h.le,Av.mul,mul_assoc,u]
    --> ⊢ ∀ x ∈ Set.Ioi 0 \ Set.Ioc (gr 0 1) (gr 0 n0), x ^ 2 * rs 1 x * aS.E (u x) = 0
    intro r k; /-> r : ℝ;  k : r ∈ Set.Ioi 0 \ Set.Ioc (gr 0 1) (gr 0 n0)  ⊢ r ^ 2 * rs 1 r * aS.E (u r) = 0 -/ simp [Z 1 r k.2]
  have B := sph (f:=fun x => (1-chi ‖x‖^2)/2*G2 f x+ -(cap ‖x‖*rs 0 ‖x‖)*f x^2) ((G2w s (by fun_prop)).add (s.w (by fun_prop)))
  --> B : IntegrableOn (fun r => r ^ 2 * aS.E fun p => (1 - chi ‖r • om p‖ ^ 2) / 2 * G2 f (r • om p) + -(cap ‖r • om p‖ * rs 0 ‖r • om p‖) * f (r • om p) ^ 2) (Set.Ioi 0) volume ∧ (∫ (x : Space), (1 - chi ‖x‖ ^ 2) / 2 * G2 f x + -(cap ‖x‖ * rs 0 ‖x‖) * f x ^ 2) / (4 * π) = ∫ (r : ℝ) in Set.Ioi 0, r ^ 2 * aS.E fun p => (1 - chi ‖r • om p‖ ^ 2) / 2 * G2 f (r • om p) + -(cap ‖r • om p‖ * rs 0 ‖r • om p‖) * f (r • om p) ^ 2
  rw [←A] at R
  --> R : -((∫ (x : Space), rs 1 ‖x‖ * f x) / (4 * π)) ^ 2 ≤ …
  rw [←div_le_div_iff_of_pos_right (show 0<4*π by positivity),B.2]
  --> ⊢ … / (4 * π) ≤ ∫ (r : ℝ) in Set.Ioi 0, r ^ 2 * aS.E fun p => (1 - chi ‖r • om p‖ ^ 2) / 2 * G2 f (r • om p) + -(cap ‖r • om p‖ * rs 0 ‖r • om p‖) * f (r • om p) ^ 2
  refine le_trans (le_of_eq_of_le (by ring) (R.trans_eq (setIntegral_congr_fun measurableSet_Ioc fun r h => ?_))) (sub_nonneg.1 ((setIntegral_nonneg (measurableSet_Ioi.diff measurableSet_Ioc) fun r k => ?_).trans_eq (setIntegral_diff measurableSet_Ioc B.1 S)))
  --> r : ℝ;  h : r ∈ Set.Ioc (gr 0 1) (gr 0 n0)
  --> ⊢ r ^ 2 * (((1 - chi r ^ 2) / 2 * aS.E fun p => G2 f (r • om p)) + -(cap r * rs 0 r) * (aS.V (u r) (u r) + aS.E (u r) ^ 2)) = …
  · simp only [omN (le_of_lt (S h))]
    --> ⊢ … = r ^ 2 * aS.E fun p => (1 - chi r ^ 2) / 2 * G2 f (r • om p) + -(cap r * rs 0 r) * f (r • om p) ^ 2
    rw [aS.add (by fun_prop) (by fun_prop),Av.mul,Av.mul]; /-> ⊢ … = r ^ 2 * (((1 - chi r ^ 2) / 2 * aS.E fun p => G2 f (r • om p)) + -(cap r * rs 0 r) * aS.E fun p => f (r • om p) ^ 2) -/ simp only [Av.V,sq,sub_add_cancel,u]
  --> r : ℝ;  k : r ∈ Set.Ioi 0 \ Set.Ioc (gr 0 1) (gr 0 n0)
  --> ⊢ 0 ≤ r ^ 2 * aS.E fun p => (1 - chi ‖r • om p‖ ^ 2) / 2 * G2 f (r • om p) + -(cap ‖r • om p‖ * rs 0 ‖r • om p‖) * f (r • om p) ^ 2
  simp only [omN (le_of_lt k.1),Z 0 r k.2]
  --> ⊢ 0 ≤ r ^ 2 * aS.E fun p => (1 - chi r ^ 2) / 2 * G2 f (r • om p) + -(cap r * 0) * f (r • om p) ^ 2
  exact mul_nonneg (sq_nonneg _) (aS.nn fun p => by linarith [mul_nonneg (chiQ F (le_of_lt k.1)) (G20 f (r•om p))])
lemma lined {E : Type} [NormedAddCommGroup E] [NormedSpace ℝ E] {f : E → ℝ} (d : Differentiable ℝ f) (x v : E) : HasDerivAt (fun t : ℝ => f (x+t•v)) (fderiv ℝ f x v) 0 := (d x).hasFDerivAt.hasLineDerivAt v
lemma nsD (x : Space) (k) : HasDerivAt (fun t : ℝ => ‖x+t•ee k‖^2) (2*x k) 0 :=
  (((hasDerivAt_id' (0:ℝ)).smul_const (ee k)).const_add x).norm_sq.congr_deriv (by simp [ee,EuclideanSpace.inner_single_right])
@[fun_prop] lemma nsC {n} : ContDiff ℝ n fun x : Space => ‖x‖^2 := contDiff_norm_sq ℝ
lemma divg {f a b : Space → ℝ} (s : Sm f) (c : ContDiff ℝ (⊤:ℕ∞) a) (d : ∀ x k, HasDerivAt (fun t : ℝ => a (x+t•ee k)) (b x*x k) 0) :
 HI (fun x => (3*a x+b x*‖x‖^2)*f x^2+2*a x*f x*∑ k, x k*fderiv ℝ f x (ee k)) 0 := by
  have H (k : Fin 3) : HI (fun x : Space => (a x+b x*x k^2)*f x^2+2*a x*f x*(x k*fderiv ℝ f x (ee k))) 0 := by
    have t : Sm fun x : Space => a x*x k*f x*f x := s.m ((c.mul (by fun_prop)).mul s.1)
    have i (g) := (t.d (ee k)).i (μ:=volume) (g:=g)
    --> i : ∀ (g : Space → ℝ), Continuous g → Integrable (fun x => g x * (fderiv ℝ (fun x => a x * x.ofLp k * f x * f x) x) (ee k)) volume
    have := integral_mul_fderiv_eq_neg_fderiv_mul_of_integrable (μ:=volume) (f:=fun _ => (1:ℝ)) (by simp) (i _ continuous_const) (t.i continuous_const) (fun _ _ => by fun_prop) (fun x _ => t.df x)
    --> this : ∫ (x : Space), 1 * (fderiv ℝ (fun x => a x * x.ofLp k * f x * f x) x) (ee k) = -∫ (x : Space), (fderiv ℝ (fun x => 1) x) (ee k) * (a x * x.ofLp k * f x * f x)
    refine (HI.of (i _ continuous_const)).cg (fun x => ?_) (this.trans (by simp))
    --> x : Space  ⊢ 1 * (fderiv ℝ (fun x => a x * x.ofLp k * f x * f x) x) (ee k) = …
    have e : HasDerivAt (fun t : ℝ => (x+t•ee k) k) 1 0 := by simpa [ee,-hasDerivAt_const_add_iff] using (hasDerivAt_id' (0:ℝ)).const_add (x k)
    rw [(lined t.df x (ee k)).unique ((((d x k).fun_mul e).fun_mul (lined s.df x _)).fun_mul (lined s.df x _))]
    --> ⊢ 1 * (((b x * x.ofLp k * (x + 0 • ee k).ofLp k + a (x + 0 • ee k) * 1) * f (x + 0 • ee k) + a (x + 0 • ee k) * (x + 0 • ee k).ofLp k * (fderiv ℝ f x) (ee k)) * f (x + 0 • ee k) + a (x + 0 • ee k) * (x + 0 • ee k).ofLp k * f (x + 0 • ee k) * (fderiv ℝ f x) (ee k)) = …
    simp only [zero_smul,add_zero]; /-> ⊢ 1 * (((b x * x.ofLp k * x.ofLp k + a x * 1) * f x + a x * x.ofLp k * (fderiv ℝ f x) (ee k)) * f x + a x * x.ofLp k * f x * (fderiv ℝ f x) (ee k)) = … -/ ring
  exact (HI.sum univ fun k _ => H k).cg (fun x => by simp only [nsq,Fin.sum_univ_three]; ring) (by simp)
lemma hardy {f : Space → ℝ} (s : Sm f) {e : ℝ} (h : 0<e) : ∫ x, (‖x‖^2+e)⁻¹/4*f x^2≤∫ x, G2 f x := by
  have p (x : Space) : ‖x‖^2+e≠0 := by positivity
  have c : ContDiff ℝ (⊤:ℕ∞) fun x : Space => (‖x‖^2+e)⁻¹ := (nsC.add contDiff_const).inv p
  have := divg (b:=fun x => -2*(‖x‖^2+e)⁻¹^2) s c fun x k => (((nsD x k).add_const e).fun_inv (p _)).congr_deriv (by simp; /-> x : Space;  k : Fin 3  ⊢ -(2 * x.ofLp k) / (‖x‖ ^ 2 + e) ^ 2 = -(2 * ((‖x‖ ^ 2 + e) ^ 2)⁻¹ * x.ofLp k) -/ ring)
  --> this : HI (fun x => (3 * (‖x‖ ^ 2 + e)⁻¹ + -2 * (‖x‖ ^ 2 + e)⁻¹ ^ 2 * ‖x‖ ^ 2) * f x ^ 2 + 2 * (‖x‖ ^ 2 + e)⁻¹ * f x * ∑ k, x.ofLp k * (fderiv ℝ f x) (ee k)) 0
  have := ((HI.of (s.w (c.continuous.div_const 4))).sub (this.mul (1/2))).le (.of (G2i s)) fun x => by
    --> x : Space
    --> ⊢ (‖x‖ ^ 2 + e)⁻¹ / 4 * f x ^ 2 - 1 / 2 * ((3 * (‖x‖ ^ 2 + e)⁻¹ + -2 * (‖x‖ ^ 2 + e)⁻¹ ^ 2 * ‖x‖ ^ 2) * f x ^ 2 + 2 * (‖x‖ ^ 2 + e)⁻¹ * f x * ∑ k, x.ofLp k * (fderiv ℝ f x) (ee k)) ≤ G2 f x
    have q := inv_mul_cancel₀ (p x)
    --> q : (‖x‖ ^ 2 + e)⁻¹ * (‖x‖ ^ 2 + e) = 1
    generalize (‖x‖^2+e)⁻¹=a at q ⊢
    --> a : ℝ;  q : a * (‖x‖ ^ 2 + e) = 1
    --> ⊢ a / 4 * f x ^ 2 - 1 / 2 * ((3 * a + -2 * a ^ 2 * ‖x‖ ^ 2) * f x ^ 2 + 2 * a * f x * …) ≤ G2 f x
    have : 0≤∑ k, (fderiv ℝ f x (ee k)+a*x k*f x/2)^2+5/4*e*(a*f x)^2 := by positivity
    simp only [G2,nsq,Fin.sum_univ_three] at this q ⊢
    --> this : 0 ≤ ((fderiv ℝ f x) (ee 0) + a * x.ofLp 0 * f x / 2) ^ 2 + ((fderiv ℝ f x) (ee 1) + a * x.ofLp 1 * f x / 2) ^ 2 + ((fderiv ℝ f x) (ee 2) + a * x.ofLp 2 * f x / 2) ^ 2 + 5 / 4 * e * (a * f x) ^ 2
    --> q : a * (x.ofLp 0 ^ 2 + x.ofLp 1 ^ 2 + x.ofLp 2 ^ 2 + e) = 1
    --> ⊢ a / 4 * f x ^ 2 - 1 / 2 * ((3 * a + -2 * a ^ 2 * (x.ofLp 0 ^ 2 + x.ofLp 1 ^ 2 + x.ofLp 2 ^ 2)) * f x ^ 2 + 2 * a * f x * (x.ofLp 0 * (fderiv ℝ f x) (ee 0) + x.ofLp 1 * (fderiv ℝ f x) (ee 1) + x.ofLp 2 * (fderiv ℝ f x) (ee 2))) ≤ (fderiv ℝ f x) (ee 0) ^ 2 + (fderiv ℝ f x) (ee 1) ^ 2 + (fderiv ℝ f x) (ee 2) ^ 2
    linear_combination this+5/4*a*f x^2*q
  --> this : (∫ (x : Space), (‖x‖ ^ 2 + e)⁻¹ / 4 * f x ^ 2) - 1 / 2 * 0 ≤ ∫ (x : Space), G2 f x
  linarith
def Lap (r : ℝ) := ∑ i∈range (ln 7), gc 7 i*((6*ge 7 i-4*ge 7 i^2*r^2)*exp (-ge 7 i*r^2))
def Gn (r : ℝ) := cap r*rs 0 r+chi r*Lap r/2
@[fun_prop] lemma GnC : Continuous Gn := by unfold Gn Lap; /-> ⊢ Continuous fun r => cap r * rs 0 r + (chi r * ∑ i ∈ range (ln 7), gc 7 i * ((6 * ge 7 i - 4 * ge 7 i ^ 2 * r ^ 2) * rexp (-ge 7 i * r ^ 2))) / 2 -/ fun_prop
lemma chiS : ContDiff ℝ (⊤:ℕ∞) fun x : Space => chi ‖x‖ := by simp only [chi,gs,nsq]; /-> ⊢ ContDiff ℝ ↑⊤ fun x => 1 - ∑ x_1 ∈ range (ln 7), gc 7 x_1 * rexp (-ge 7 x_1 * ∑ x_2, x.ofLp x_2 ^ 2) -/ fun_prop
lemma ims (F : Facts) {f : Space → ℝ} (s : Sm f) : (∫ x, Gn ‖x‖*f x^2)+(∫ x, G2 (fun x => chi ‖x‖*f x) x)/2≤(∫ x, G2 f x)/2+(∫ x, rs 1 ‖x‖*f x)^2/(4*π) := by
  let a (n : ℕ) (x : Space) := ∑ i∈range (ln 7), gc 7 i*(-2*ge 7 i)^n*exp (-ge 7 i*‖x‖^2)
  have d (n x k) : HasDerivAt (fun t : ℝ => a n (x+t•ee k)) (a (n+1) x*x k) 0 := by
    simp only [a,sum_mul]
    --> ⊢ HasDerivAt (fun t => ∑ i ∈ range (ln 7), gc 7 i * (-2 * ge 7 i) ^ n * rexp (-ge 7 i * ‖x + t • ee k‖ ^ 2)) (∑ i ∈ range (ln 7), gc 7 i * (-2 * ge 7 i) ^ (n + 1) * rexp (-ge 7 i * ‖x‖ ^ 2) * x.ofLp k) 0
    exact .fun_sum fun i _ => (((nsD x k).const_mul _).exp.const_mul _).congr_deriv (by simp only [zero_smul,add_zero,pow_succ _ n]; /-> i : ℕ;  x✝ : i ∈ range (ln 7)  ⊢ gc 7 i * (-2 * ge 7 i) ^ n * (rexp (-ge 7 i * ‖x‖ ^ 2) * (-ge 7 i * (2 * x.ofLp k))) = gc 7 i * ((-2 * ge 7 i) ^ n * (-2 * ge 7 i)) * rexp (-ge 7 i * ‖x‖ ^ 2) * x.ofLp k -/ ring)
  have D := divg (a:=a 1) s (by simp only [a,nsq]; fun_prop) (d 1)
  --> D : HI (fun x => (3 * a 1 x + a (1 + 1) x * ‖x‖ ^ 2) * f x ^ 2 + 2 * a 1 x * f x * ∑ k, x.ofLp k * (fderiv ℝ f x) (ee k)) 0
  have := ((((HI.of (G2i s)).sub (.of (G2i (s.m chiS)))).sub (.of (s.w (g:=fun x => Gn ‖x‖) (by fun_prop)))).mul 0)
  --> this : HI (fun x => 0 * (G2 f x - G2 (fun x => chi ‖x‖ * f x) x - Gn ‖x‖ * f x ^ 2)) (0 * (((∫ (x : Space), G2 f x) - ∫ (x : Space), G2 (fun x => chi ‖x‖ * f x) x) - ∫ (x : Space), Gn ‖x‖ * f x ^ 2))
  clear this D
  have C (x : Space) : chi ‖x‖=1-a 0 x := by simp [chi,gs,a]
  have dc (x : Space) (k) : HasDerivAt (fun t : ℝ => chi ‖x+t•ee k‖) (-(a 1 x*x k)) 0 := by simpa only [C] using (d 0 x k).const_sub 1
  have D := divg (a:=fun x => chi ‖x‖*a 1 x) (b:=fun x => chi ‖x‖*a 2 x-a 1 x^2) s (chiS.mul (by simp only [a,nsq]; fun_prop)) fun x k => ((dc x k).fun_mul (d 1 x k)).congr_deriv (by simp; /-> x : Space;  k : Fin 3  ⊢ -(a 1 x * x.ofLp k * a 1 x) + chi ‖x‖ * (a 2 x * x.ofLp k) = (chi ‖x‖ * a 2 x - a 1 x ^ 2) * x.ofLp k -/ ring)
  --> D : HI (fun x => (3 * (chi ‖x‖ * a 1 x) + (chi ‖x‖ * a 2 x - a 1 x ^ 2) * ‖x‖ ^ 2) * f x ^ 2 + 2 * (chi ‖x‖ * a 1 x) * f x * …) 0
  have := (rad F s).trans_eq ((((((HI.of (G2i s)).sub (.of (G2i (s.m chiS)))).sub D).mul (1/2)).sub (.of (s.w (g:=fun x => Gn ‖x‖) (by fun_prop)))).cg (fun x => by
    --> x : Space
    --> ⊢ 1 / 2 * (G2 f x - G2 (fun x => chi ‖x‖ * f x) x - ((3 * (chi ‖x‖ * a 1 x) + (chi ‖x‖ * a 2 x - a 1 x ^ 2) * ‖x‖ ^ 2) * f x ^ 2 + 2 * (chi ‖x‖ * a 1 x) * f x * ∑ k, x.ofLp k * (fderiv ℝ f x) (ee k))) - Gn ‖x‖ * f x ^ 2 = (1 - chi ‖x‖ ^ 2) / 2 * G2 f x + -(cap ‖x‖ * rs 0 ‖x‖) * f x ^ 2
    have L : Lap ‖x‖= -3*a 1 x-‖x‖^2*a 2 x := by simp only [Lap,a,mul_sum,←sum_sub_distrib]; /-> ⊢ ∑ i ∈ range (ln 7), gc 7 i * ((6 * ge 7 i - 4 * ge 7 i ^ 2 * ‖x‖ ^ 2) * rexp (-ge 7 i * ‖x‖ ^ 2)) = ∑ x_1 ∈ range (ln 7), (-3 * (gc 7 x_1 * (-2 * ge 7 x_1) ^ 1 * rexp (-ge 7 x_1 * ‖x‖ ^ 2)) - ‖x‖ ^ 2 * (gc 7 x_1 * (-2 * ge 7 x_1) ^ 2 * rexp (-ge 7 x_1 * ‖x‖ ^ 2))) -/ exact sum_congr rfl fun _ _ => by ring
    have e (k) := (lined (s.m chiS).df x (ee k)).unique ((dc x k).fun_mul (lined s.df x _))
    --> e : ∀ (k : Fin 3), (fderiv ℝ (fun x => chi ‖x‖ * f x) x) (ee k) = -(a 1 x * x.ofLp k) * f (x + 0 • ee k) + chi ‖x + 0 • ee k‖ * (fderiv ℝ f x) (ee k)
    simp only [G2,e,Gn,L,zero_smul,add_zero,nsq,Fin.sum_univ_three]; ring) rfl).2
  --> this : -(∫ (x : Space), rs 1 ‖x‖ * f x) ^ 2 / (4 * π) ≤ 1 / 2 * (… - 0) - ∫ (x : Space), Gn ‖x‖ * f x ^ 2
  rw [neg_div] at this; /-> this : -((∫ (x : Space), rs 1 ‖x‖ * f x) ^ 2 / (4 * π)) ≤ … -/ linarith
lemma Sm.sh {f : Space → ℝ} (s : Sm f) (A : Space) : Sm fun x => f (x+A) := ⟨s.1.comp (by fun_prop),s.2.comp_homeomorph (Homeomorph.addRight A)⟩
lemma G2sh (f : Space → ℝ) (A) : ∫ x, G2 (fun x => f (x+A)) x=∫ x, G2 f x := by
  rw [←integral_add_right_eq_self (G2 f) A]; /-> ⊢ ∫ (x : Space), G2 (fun x => f (x + A)) x = ∫ (x : Space), G2 f (x + A) ∂volume -/ simp only [G2,fderiv_comp_add_right]
lemma imsA (F : Facts) {f : Space → ℝ} (s : Sm f) (A : Space) : (∫ x, Gn ‖x-A‖*f x^2)+(∫ x, G2 (fun x => chi ‖x-A‖*f x) x)/2≤(∫ x, G2 f x)/2+(∫ x, rs 1 ‖x-A‖*f x)^2/(4*π) := by
  rw [←G2sh _ A,←G2sh f A,←integral_add_right_eq_self (fun x => Gn ‖x-A‖*f x^2) A,←integral_add_right_eq_self (fun x => rs 1 ‖x-A‖*f x) A]
  --> ⊢ ∫ (x : Space), Gn ‖x + A - A‖ * f (x + A) ^ 2 ∂volume + (∫ (x : Space), G2 (fun x => chi ‖x + A - A‖ * f (x + A)) x) / 2 ≤ (∫ (x : Space), G2 (fun x => f (x + A)) x) / 2 + (∫ (x : Space), rs 1 ‖x + A - A‖ * f (x + A) ∂volume) ^ 2 / (4 * π)
  simpa only [add_sub_cancel_right] using ims F (s.sh A)
lemma hardyA {f : Space → ℝ} (s : Sm f) {e : ℝ} (h : 0<e) (A : Space) : ∫ x, (‖x-A‖^2+e)⁻¹/4*f x^2≤∫ x, G2 f x := by
  rw [←G2sh f A,←integral_add_right_eq_self _ A]
  --> ⊢ ∫ (x : Space), (‖x + A - A‖ ^ 2 + e)⁻¹ / 4 * f (x + A) ^ 2 ∂volume ≤ ∫ (x : Space), G2 (fun x => f (x + A)) x
  simpa only [add_sub_cancel_right] using hardy (s.sh A) h
end
noncomputable section
open MeasureTheory Real Numerics Finset
set_option maxHeartbeats 400000
lemma sixN (u : ℕ → ℝ) (p : ∀ i, 0≤u i) (h : ∑ i∈range 6, u i^2=1) : 1≤∑ i∈range 6, (2.75*u i^3-1.75*u i^5) := by
  have q (u a b : ℝ) (h : 0≤u) (k : u≤b) (n : ℕ) : 0≤(b-u)*((u-a)^2*u^n) := mul_nonneg (by linarith) (by positivity)
  have o (i) (k : i∈range 6) : u i≤1 := by
    have := single_le_sum (fun i _ => sq_nonneg (u i)) k
    --> this : u i ^ 2 ≤ ∑ x ∈ range 6, u x ^ 2
    nlinarith
  by_cases c : ∀ i∈range 6, u i≤0.8
  --> c : ∀ i ∈ range 6, u i ≤ 0.8
  · refine le_trans ?_ (sum_le_sum (f:=fun i => 1.386*u i^2-0.0643) fun i k => ?_)
    --> ⊢ 1 ≤ ∑ i ∈ range 6, (1.386 * u i ^ 2 - 643e-4)
    · rw [sum_sub_distrib,←mul_sum,h]; /-> ⊢ 1 ≤ 1.386 * 1 - ∑ x ∈ range 6, 643e-4 -/ norm_num
    --> i : ℕ;  k : i ∈ range 6  ⊢ 1.386 * u i ^ 2 - 643e-4 ≤ 2.75 * u i ^ 3 - 1.75 * u i ^ 5
    have t := q _ 0.408 _ (p i) (c i k)
    --> t : ∀ (n : ℕ), 0 ≤ (0.8 - u i) * ((u i - 0.408) ^ 2 * u i ^ n)
    linarith [t 0,t 1,t 2,sq_nonneg (u i-0.408),p i,c i k]
  --> c : ¬∀ i ∈ range 6, u i ≤ 0.8
  push Not at c
  --> c : ∃ i ∈ range 6, 0.8 < u i
  obtain ⟨j,m,c⟩ := c
  --> j : ℕ;  m : j ∈ range 6;  c : 0.8 < u j
  rw [←add_sum_erase _ _ m] at h ⊢
  --> h : u j ^ 2 + ∑ x ∈ (range 6).erase j, u x ^ 2 = 1
  --> ⊢ 1 ≤ 2.75 * u j ^ 3 - 1.75 * u j ^ 5 + ∑ x ∈ (range 6).erase j, (2.75 * u x ^ 3 - 1.75 * u x ^ 5)
  have z (a b : ℝ) (h : a≤u j) (k : u j≤b) (n : ℕ) : 0≤(b-u j)*(u j-a)^n := mul_nonneg (by linarith) (pow_nonneg (by linarith) _)
  rcases le_total (u j) 0.95 with d|d
  --> d : u j ≤ 0.95
  · have : ∑ i∈(range 6).erase j, (0.79*u i^2-0.0103)≤∑ i∈(range 6).erase j, (2.75*u i^3-1.75*u i^5) := sum_le_sum fun i k => by
      --> i : ℕ;  k : i ∈ (range 6).erase j  ⊢ 0.79 * u i ^ 2 - 103e-4 ≤ 2.75 * u i ^ 3 - 1.75 * u i ^ 5
      have l := o i (mem_of_mem_erase k)
      --> l : u i ≤ 1
      have t := q _ 0.2 _ (p i) l
      --> t : ∀ (n : ℕ), 0 ≤ (1 - u i) * ((u i - 0.2) ^ 2 * u i ^ n)
      linarith [t 0,t 1,t 2,sq_nonneg (u i-0.2),p i,mul_nonneg (p i) (sq_nonneg (u i-0.2))]
    rw [sum_sub_distrib,←mul_sum,sum_const,card_erase_of_mem m,card_range,nsmul_eq_mul] at this
    --> this : 0.79 * ∑ i ∈ (range 6).erase j, u i ^ 2 - ↑(6 - 1) * 103e-4 ≤ …
    have t := z _ _ c.le d
    --> t : ∀ (n : ℕ), 0 ≤ (0.95 - u j) * (u j - 0.8) ^ n
    push_cast at this
    --> this : … - 5 * 103e-4 ≤ …
    linarith [t 1,t 2,t 3,t 4]
  --> d : 0.95 ≤ u j
  · have : 0≤∑ i∈(range 6).erase j, (2.75*u i^3-1.75*u i^5) := sum_nonneg fun i k => by
      --> i : ℕ;  k : i ∈ (range 6).erase j  ⊢ 0 ≤ 2.75 * u i ^ 3 - 1.75 * u i ^ 5
      linarith [pow_le_pow_of_le_one (p i) (o i (mem_of_mem_erase k)) (show 3≤5 by simp),pow_nonneg (p i) 3]
    have t := z _ _ d (o j m)
    --> t : ∀ (n : ℕ), 0 ≤ (1 - u j) * (u j - 0.95) ^ n
    linarith [t 0,t 1,t 2,t 3,t 4]
lemma six (u : ℕ → ℝ) (p : ∀ i, 0≤u i) : p5 (∑ i∈range 6, u i^2)≤∑ i∈range 6, (u i^5+2.75*∑ j∈range i, (u i^3*u j^2+u j^3*u i^2)) := by
  have n : 0≤∑ i∈range 6, u i^2 := by positivity
  rw [p5,max_eq_left n]
  --> ⊢ √(∑ i ∈ range 6, u i ^ 2) ^ 5 ≤ …
  have e := sq_sqrt n
  --> e : √(∑ i ∈ range 6, u i ^ 2) ^ 2 = ∑ i ∈ range 6, u i ^ 2
  have z := sqrt_nonneg (∑ i∈range 6, u i^2)
  --> z : 0 ≤ √(∑ i ∈ range 6, u i ^ 2)
  generalize √(∑ i∈range 6, u i^2)=s at *
  --> s : ℝ;  e : s ^ 2 = ∑ i ∈ range 6, u i ^ 2;  z : 0 ≤ s
  --> ⊢ s ^ 5 ≤ ∑ i ∈ range 6, (u i ^ 5 + 2.75 * ∑ j ∈ range i, (u i ^ 3 * u j ^ 2 + u j ^ 3 * u i ^ 2))
  rcases z.eq_or_lt with rfl|z
  --> e : 0 ^ 2 = ∑ i ∈ range 6, u i ^ 2;  z : 0 ≤ 0
  --> ⊢ 0 ^ 5 ≤ ∑ i ∈ range 6, (u i ^ 5 + 2.75 * ∑ j ∈ range i, (u i ^ 3 * u j ^ 2 + u j ^ 3 * u i ^ 2))
  · rw [zero_pow (by simp)]
    --> ⊢ 0 ≤ ∑ i ∈ range 6, (u i ^ 5 + 2.75 * ∑ j ∈ range i, (u i ^ 3 * u j ^ 2 + u j ^ 3 * u i ^ 2))
    exact sum_nonneg fun i _ => add_nonneg (pow_nonneg (p i) _) (mul_nonneg (by norm_num) (sum_nonneg fun j _ => by have := p i; have := p j; /-> i : ℕ;  x✝¹ : i ∈ range 6;  j : ℕ;  x✝ : j ∈ range i;  this✝ : 0 ≤ u i;  this : 0 ≤ u j  ⊢ 0 ≤ u i ^ 3 * u j ^ 2 + u j ^ 3 * u i ^ 2 -/ positivity))
  --> z : 0 < s
  have := sixN (fun i => u i/s) (fun i => div_nonneg (p i) z.le) (by simp only [div_pow,←sum_div,←e]; /-> ⊢ s ^ 2 / s ^ 2 = 1 -/ field_simp)
  --> this : 1 ≤ ∑ i ∈ range 6, (2.75 * (u i / s) ^ 3 - 1.75 * (u i / s) ^ 5)
  refine (le_mul_of_one_le_right (by positivity) this).trans_eq ?_
  --> ⊢ s ^ 5 * ∑ i ∈ range 6, (2.75 * (u i / s) ^ 3 - 1.75 * (u i / s) ^ 5) = …
  trans ∑ i∈range 6, (2.75*u i^3*s^2-1.75*u i^5)
  --> ⊢ … = ∑ i ∈ range 6, (2.75 * u i ^ 3 * s ^ 2 - 1.75 * u i ^ 5)
  · rw [mul_sum]; congr! 1; /-> x✝ : ℕ;  a✝ : x✝ ∈ range 6  ⊢ s ^ 5 * (2.75 * (u x✝ / s) ^ 3 - 1.75 * (u x✝ / s) ^ 5) = 2.75 * u x✝ ^ 3 * s ^ 2 - 1.75 * u x✝ ^ 5 -/ field_simp
  --> ⊢ ∑ i ∈ range 6, (2.75 * u i ^ 3 * s ^ 2 - 1.75 * u i ^ 5) = …
  rw [e]; simp only [sum_range_succ,sum_range_zero]; ring
def vv (r : ℝ) := max 0 (cap r-gs 0 r-|par 1|)
lemma capB (r) : cap r≤100000 := (one_div_le_one_div_of_le (by norm_num) (le_max_right _ _)).trans (by norm_num)
lemma vvB (r) : vv r≤100000 := max_le (by simp) (by linarith [capB r,gs0 0 r,abs_nonneg (par 1)])
lemma vvM (F : Facts) {r} (h : 0≤ r) : gs 0 r≤cap r+0.00005 ∧ √(vv r)^2≤gs 2 r ∧ √(vv r)^3≤gs 3 r ∧ √(vv r)^5≤gs 4 r := by
  obtain ⟨i,m,a,-,c,d⟩ := cell 1 n1 h
  --> i : ℕ;  m : i < n1 + 1;  a : gr 1 i ≤ r;  c : clo 1 n1 i ≤ cap r
  --> d : ∀ (j : ℕ), glo j 1 n1 i ≤ gs j r
  obtain ⟨e,f,g,k⟩ := F.f10 i m
  --> e : gs 0 (gr 1 i) < clo 1 n1 i + 5e-5;  f : vhi i ^ 2 ≤ glo 2 1 n1 i;  g : vhi i ^ 3 ≤ glo 3 1 n1 i
  --> k : vhi i ^ 5 ≤ glo 4 1 n1 i
  have : √(vv r)≤vhi i := sqrt_le_sqrt (max_le_max le_rfl (by linarith [d 0,capA a]))
  have t := pow_le_pow_left₀ (sqrt_nonneg _) this
  --> t : ∀ (n : ℕ), √(vv r) ^ n ≤ vhi i ^ n
  exact ⟨by linarith [gsA 0 (gr0 ..) a],(t 2).trans (f.trans (d _)),(t 3).trans (g.trans (d _)),(t 5).trans (k.trans (d _))⟩
def J1 (r) := 5*cap r-gs 1 r-one 5 2 r-one 6 4 r
def J2 (r d : ℝ) := ∑ a∈range (ln 6), ∑ b∈range (ln 3), ∑ c∈range (ln 2), gc 6 a*gc 3 b*gc 2 c*gi (ge 6 a+ge 3 b+ge 2 c)*exp (-(ge 3 b*ge 2 c/(ge 6 a+ge 3 b+ge 2 c))*d^2)*exp (-(ge 6 a*(ge 3 b+ge 2 c)/(ge 6 a+ge 3 b+ge 2 c))*r^2)
lemma pairK (F : Facts) {r s d : ℝ} (r0 : 0≤ r) (s0 : 0≤ s) (d0 : 0≤d) (h : 2.797≤ r ∨ 2.797≤ s) : -par 3≤J1 r+J1 s-13.75*(J2 r d+J2 s d)+2.5*(cap d-gs 0 d) := by
  obtain ⟨k,m,a,-,c,-⟩ := cell 3 n2 d0
  --> k : ℕ;  m : k < n2 + 1;  a : gr 3 k ≤ d;  c : clo 3 n2 k ≤ cap d
  have H (r : ℝ) (h : 0≤ r) : nf 0 k≤J1 r-13.75*J2 r d ∧ (2.797≤ r → nf 1 k≤J1 r-13.75*J2 r d) := by
    obtain ⟨i,n,b,e,f,-⟩ := cell 2 n2 h
    --> i : ℕ;  n : i < n2 + 1;  b : gr 2 i ≤ r;  e : i < n2 → r ≤ gr 2 (i + 1);  f : clo 2 n2 i ≤ cap r
    have o (j l : ℕ) : one j l r≤one j l (gr 2 i) := sum_le_sum fun _ _ => sum_le_sum fun _ _ => mul_le_mul_of_nonneg_left (mul_le_mul_of_nonneg_left (exA (by unfold ge; positivity) (gr0 ..) b) (gi0 _)) (mul_nonneg (gc0 ..) (gc0 ..))
    have p : j1 i≤J1 r := by unfold j1 J1; /-> ⊢ 5 * clo 2 n2 i - gs 1 (gr 2 i) - one 5 2 (gr 2 i) - one 6 4 (gr 2 i) ≤ 5 * cap r - gs 1 r - one 5 2 r - one 6 4 r -/ linarith [o 5 2,o 6 4,gsA 1 (gr0 ..) b]
    have q : J2 r d≤j2 i k := sum_le_sum fun _ _ => sum_le_sum fun _ _ => sum_le_sum fun _ _ => by
      --> x✝⁴ : x✝⁵ ∈ range (ln 6);  x✝² : x✝³ ∈ range (ln 3);  x✝ : x✝¹ ∈ range (ln 2)
      --> ⊢ gc 6 x✝⁵ * gc 3 x✝³ * gc 2 x✝¹ * gi (ge 6 x✝⁵ + ge 3 x✝³ + ge 2 x✝¹) * rexp (-(ge 3 x✝³ * ge 2 x✝¹ / (ge 6 x✝⁵ + ge 3 x✝³ + ge 2 x✝¹)) * d ^ 2) * rexp (-(ge 6 x✝⁵ * (ge 3 x✝³ + ge 2 x✝¹) / (ge 6 x✝⁵ + ge 3 x✝³ + ge 2 x✝¹)) * r ^ 2) ≤ td k x✝⁵ x✝³ x✝¹ * tr i x✝⁵ x✝³ x✝¹
      refine mul_le_mul (mul_le_mul_of_nonneg_left (exA ?_ (gr0 ..) a) ?_) (exA ?_ (gr0 ..) b) (exp_pos _).le ?_ <;> simp only [td,ge,gc,gi] <;> positivity
    obtain ⟨u,v⟩ := F.f15 i n k m
    --> u : nf 0 k < j1 i - 13.75 * j2 i k
    --> v : i < n2 ∧ gr 2 (i + 1) < 2.797 ∨ nf 1 k < j1 i - 13.75 * j2 i k
    refine ⟨by linarith,fun z => ?_⟩
    --> z : 2.797 ≤ r  ⊢ nf 1 k ≤ J1 r - 13.75 * J2 r d
    rcases v with v|v
    --> v : i < n2 ∧ gr 2 (i + 1) < 2.797
    · linarith [e v.1,v.2]
    --> v : nf 1 k < j1 i - 13.75 * j2 i k
    · linarith
  have := F.f16 k m
  --> this : nf 0 k + nf 1 k + 2.5 * (clo 3 n2 k - gs 0 (gr 3 k)) > -par 3
  have := gsA 0 (gr0 ..) a
  --> this : gs 0 d ≤ gs 0 (gr 3 k)
  rcases h with h|h
  --> h : 2.797 ≤ r
  · linarith [(H r r0).2 h,(H s s0).1]
  --> h : 2.797 ≤ s
  · linarith [(H r r0).1,(H s s0).2 h]
lemma oneI (j k) (p : ∀ b<ln k, 0<ge k b) (A B : Space) : HI (fun x => gs j ‖x-A‖*gs k ‖x-B‖) (one j k ‖B-A‖) := by
  simp only [gs,sum_mul_sum]
  --> ⊢ HI (fun x => ∑ i ∈ range (ln j), ∑ j_1 ∈ range (ln k), gc j i * rexp (-ge j i * ‖x - A‖ ^ 2) * (gc k j_1 * rexp (-ge k j_1 * ‖x - B‖ ^ 2))) (one j k ‖B - A‖)
  refine HI.sum _ fun a _ => HI.sum _ fun b h => ((ga2 (add_pos_of_nonneg_of_pos (ge0 j a) (p b (mem_range.1 h))) A B).mul (gc j a*gc k b)).cg (fun x => by unfold ga; ring) rfl
lemma threeI (p : ∀ b<ln 2, 0<ge 2 b) (A B C : Space) : ∃ t≤J2 ‖B-A‖ ‖B-C‖+J2 ‖C-A‖ ‖B-C‖, HI (fun x => gs 6 ‖x-A‖*(gs 3 ‖x-B‖*gs 2 ‖x-C‖+gs 3 ‖x-C‖*gs 2 ‖x-B‖)) t := by
  have H (B C : Space) := HI.sum (range (ln 6)) fun a _ => HI.sum (range (ln 3)) fun b _ => HI.sum (range (ln 2)) fun c h => (ga3 (add_pos_of_nonneg_of_pos (add_nonneg (ge0 6 a) (ge0 3 b)) (p c (mem_range.1 h))) A B C).mul (gc 6 a*gc 3 b*gc 2 c)
  refine ⟨_,?_,((H B C).add (H C B)).cg (fun x => ?_) rfl⟩
  · simp only [J2,←sum_add_distrib,norm_sub_rev C B]
    refine sum_le_sum fun a _ => sum_le_sum fun b _ => sum_le_sum fun c h => ?_
    --> a : ℕ;  x✝¹ : a ∈ range (ln 6);  b : ℕ;  x✝ : b ∈ range (ln 3);  c : ℕ;  h : c ∈ range (ln 2)
    --> ⊢ (long)
    have K (a b c r s d : ℝ) (_ : 0≤a) (_ : 0≤b) (_ : 0<c) : exp (-(a*b*r+a*c*s+b*c*d)/(a+b+c))≤b/(b+c)*(exp (-(b*c/(a+b+c))*d)*exp (-(a*(b+c)/(a+b+c))*r))+(1-b/(b+c))*(exp (-(b*c/(a+b+c))*d)*exp (-(a*(b+c)/(a+b+c))*s)) := by
      simp only [←exp_add]
      --> ⊢ … ≤ b / (b + c) * rexp (-(b * c / (a + b + c)) * d + -(a * (b + c) / (a + b + c)) * r) + (1 - b / (b + c)) * rexp (-(b * c / (a + b + c)) * d + -(a * (b + c) / (a + b + c)) * s)
      refine le_trans (le_of_eq ?_) (convexOn_exp.2 trivial trivial (by positivity) (sub_nonneg.2 (div_le_one_of_le₀ (by linarith) (by positivity))) (by ring))
      --> ⊢ … = rexp ((b / (b + c)) • … + (1 - b / (b + c)) • …)
      congr 1; simp only [smul_eq_mul]; field_simp; /-> ⊢ -((a * (b * r + c * s) + b * c * d) * (b + c)) = b * (-(b * c * d) + -(a * r * (b + c))) + (b + c - b) * (-(b * c * d) + -(a * s * (b + c))) -/ ring
    have k (r s : ℝ) := K _ _ _ r s (‖B-C‖^2) (ge0 6 a) (ge0 3 b) (p c (mem_range.1 h))
    have := mul_le_mul_of_nonneg_left (add_le_add (k (‖B-A‖^2) (‖C-A‖^2)) (k (‖C-A‖^2) (‖B-A‖^2))) (show 0≤gc 6 a*gc 3 b*gc 2 c*gi (ge 6 a+ge 3 b+ge 2 c) by unfold gc gi; /-> ⊢ 0 ≤ |dc 6 a| * |dc 3 b| * |dc 2 c| * √(π / (ge 6 a + ge 3 b + ge 2 c)) ^ 3 -/ positivity)
    linarith
  --> x : Space
  --> ⊢ ∑ i ∈ range (ln 6), ∑ i_1 ∈ range (ln 3), ∑ i_2 ∈ range (ln 2), gc 6 i * gc 3 i_1 * gc 2 i_2 * (ga (ge 6 i) A x * ga (ge 3 i_1) B x * ga (ge 2 i_2) C x) + ∑ i ∈ range (ln 6), ∑ i_1 ∈ range (ln 3), ∑ i_2 ∈ range (ln 2), gc 6 i * gc 3 i_1 * gc 2 i_2 * (ga (ge 6 i) A x * ga (ge 3 i_1) C x * ga (ge 2 i_2) B x) = …
  · simp only [gs,mul_add,sum_mul_sum]
    --> ⊢ … = ∑ i ∈ range (ln 6), ∑ j ∈ range (ln 3), gc 6 i * rexp (-ge 6 i * ‖x - A‖ ^ 2) * ∑ j_1 ∈ range (ln 2), gc 3 j * rexp (-ge 3 j * ‖x - B‖ ^ 2) * (gc 2 j_1 * rexp (-ge 2 j_1 * ‖x - C‖ ^ 2)) + ∑ i ∈ range (ln 6), ∑ j ∈ range (ln 3), gc 6 i * rexp (-ge 6 i * ‖x - A‖ ^ 2) * ∑ j_1 ∈ range (ln 2), gc 3 j * rexp (-ge 3 j * ‖x - C‖ ^ 2) * (gc 2 j_1 * rexp (-ge 2 j_1 * ‖x - B‖ ^ 2))
    simp only [mul_sum,ga]
    congr! 4 <;> ring
def B1 : Space := !₂[0.004,0,2.831]
def B2 : Space := !₂[-0.004,0,-2.763]
lemma BD : ‖B1-B2‖^2=31.2929 := by rw [nsq]; simp [Fin.sum_univ_three,B1,B2]; /-> ⊢ (4e-3 + 4e-3) ^ 2 + (2.831 + 2.763) ^ 2 = 31.2929 -/ norm_num
lemma BE : 5.594≤‖B1-B2‖ ∧ ‖B1-B2‖≤5.5941 := by constructor <;> nlinarith [BD,norm_nonneg (B1-B2)]
lemma BF (x : Space) : 2.797≤‖x-B1‖ ∨ 2.797≤‖x-B2‖ := by
  have := dist_triangle_left B1 B2 x
  --> this : dist B1 B2 ≤ dist x B1 + dist x B2
  simp only [dist_eq_norm] at this
  --> this : ‖B1 - B2‖ ≤ ‖x - B1‖ + ‖x - B2‖
  by_contra! h; /-> h : ‖x - B1‖ < 2.797 ∧ ‖x - B2‖ < 2.797  ⊢ False -/ linarith [BE.1,h.1,h.2]
lemma tri (f : ℕ → ℕ → ℝ) (h : ∀ i j, f i j=f j i) (d : ∀ i, f i i=1) (n) : ∑ i∈range n, ∑ j∈range n, f i j=n+2*∑ i∈range n, ∑ j∈range i, f i j := by
  induction n with
  --> ⊢ ∑ i ∈ range 0, ∑ j ∈ range 0, f i j = ↑0 + 2 * ∑ i ∈ range 0, ∑ j ∈ range i, f i j
  | zero => simp
  --> e : ∑ i ∈ range n, ∑ j ∈ range n, f i j = ↑n + 2 * ∑ i ∈ range n, ∑ j ∈ range i, f i j
  --> ⊢ ∑ i ∈ range (n + 1), ∑ j ∈ range (n + 1), f i j = ↑(n + 1) + 2 * ∑ i ∈ range (n + 1), ∑ j ∈ range i, f i j
  | succ n e => simp only [sum_range_succ,sum_add_distrib,e,d]; rw [sum_congr rfl fun i _ => h i n]; push_cast; /-> ⊢ ↑n + 2 * ∑ i ∈ range n, ∑ j ∈ range i, f i j + ∑ j ∈ range n, f n j + ((range n).sum (f n) + 1) = ↑n + 1 + 2 * (∑ i ∈ range n, ∑ j ∈ range i, f i j + ∑ j ∈ range n, f n j) -/ ring
lemma ons (F : Facts) (y : ℕ → Space) : 0≤11*gs 0 0+∑ j∈range nK, oS j+∑ i∈range 22, ∑ j∈range i, chg i*chg j*gs 0 ‖y i-y j‖+∑ i∈range 22, chg i*gs 1 ‖y i-B1‖+∑ i∈range 22, chg i*gs 1 ‖y i-B2‖ := by
  simp only [gs,show ln 0=nK from rfl,show ln 1=nK from rfl,mul_sum]
  --> ⊢ 0 ≤ ∑ i ∈ range nK, 11 * (gc 0 i * rexp (-ge 0 i * 0 ^ 2)) + ∑ j ∈ range nK, oS j + ∑ x ∈ range 22, ∑ x_1 ∈ range x, ∑ i ∈ range nK, chg x * chg x_1 * (gc 0 i * rexp (-ge 0 i * ‖y x - y x_1‖ ^ 2)) + ∑ x ∈ range 22, ∑ i ∈ range nK, chg x * (gc 1 i * rexp (-ge 1 i * ‖y x - B1‖ ^ 2)) + ∑ x ∈ range 22, ∑ i ∈ range nK, chg x * (gc 1 i * rexp (-ge 1 i * ‖y x - B2‖ ^ 2))
  simp only [sum_comm (t:=range nK)]
  --> ⊢ 0 ≤ … + ∑ y_1 ∈ range nK, ∑ x ∈ range 22, ∑ x_1 ∈ range x, chg x * chg x_1 * (gc 0 y_1 * rexp (-ge 0 y_1 * ‖y x - y x_1‖ ^ 2)) + ∑ y_1 ∈ range nK, ∑ x ∈ range 22, chg x * (gc 1 y_1 * rexp (-ge 1 y_1 * ‖y x - B1‖ ^ 2)) + ∑ y_1 ∈ range nK, ∑ x ∈ range 22, chg x * (gc 1 y_1 * rexp (-ge 1 y_1 * ‖y x - B2‖ ^ 2))
  rw [←sum_add_distrib,←sum_add_distrib,←sum_add_distrib,←sum_add_distrib]
  --> ⊢ 0 ≤ ∑ x ∈ range nK, (11 * (gc 0 x * rexp (-ge 0 x * 0 ^ 2)) + oS x + ∑ x_1 ∈ range 22, ∑ x_2 ∈ range x_1, chg x_1 * chg x_2 * (gc 0 x * rexp (-ge 0 x * ‖y x_1 - y x_2‖ ^ 2)) + ∑ x_1 ∈ range 22, chg x_1 * (gc 1 x * rexp (-ge 1 x * ‖y x_1 - B1‖ ^ 2)) + ∑ x_1 ∈ range 22, chg x_1 * (gc 1 x * rexp (-ge 1 x * ‖y x_1 - B2‖ ^ 2)))
  refine sum_nonneg fun k m => ?_
  --> k : ℕ;  m : k ∈ range nK
  --> ⊢ 0 ≤ 11 * (gc 0 k * rexp (-ge 0 k * 0 ^ 2)) + oS k + ∑ x ∈ range 22, ∑ x_1 ∈ range x, chg x * chg x_1 * (gc 0 k * rexp (-ge 0 k * ‖y x - y x_1‖ ^ 2)) + ∑ x ∈ range 22, chg x * (gc 1 k * rexp (-ge 1 k * ‖y x - B1‖ ^ 2)) + ∑ x ∈ range 22, chg x * (gc 1 k * rexp (-ge 1 k * ‖y x - B2‖ ^ 2))
  obtain ⟨c,s,t⟩ := F.f17 k (mem_range.1 m)
  --> c : gc 0 k > 0;  s : ge 1 k > 0;  t : ge 1 k < 2 * ge 0 k
  have a : 0<ge 0 k := by linarith
  have t := sub_pos.2 t
  --> t : 0 < 2 * ge 0 k - ge 1 k
  have o : 0<oB k := by unfold oB; /-> ⊢ 0 < 2 * ge 0 k * ge 1 k / (2 * ge 0 k - ge 1 k) -/ positivity
  have p1 : 0<2*ge 0 k+2*ge 0 k := by positivity
  have p2 : 0<2*ge 0 k+oB k := by positivity
  let f (x) := ∑ i∈range 22, chg i*ga (2*ge 0 k) (y i) x
  have h1 : HI (fun x => f x*f x) (gi (2*ge 0 k+2*ge 0 k)*∑ i∈range 22, ∑ j∈range 22, chg i*chg j*exp (-ge 0 k*‖y i-y j‖^2)) := by
    simp only [f,sum_mul_sum]; simp only [mul_sum]
    --> ⊢ HI (fun x => ∑ i ∈ range 22, ∑ j ∈ range 22, chg i * ga (2 * ge 0 k) (y i) x * (chg j * ga (2 * ge 0 k) (y j) x)) (∑ x ∈ range 22, ∑ i ∈ range 22, gi (2 * ge 0 k + 2 * ge 0 k) * (chg x * chg i * rexp (-ge 0 k * ‖y x - y i‖ ^ 2)))
    refine HI.sum _ fun i _ => HI.sum _ fun j _ => ((ga2 p1 (y j) (y i)).mul (chg i*chg j)).cg (fun x => by ring) ?_
    --> i : ℕ;  x✝¹ : i ∈ range 22;  j : ℕ;  x✝ : j ∈ range 22
    --> ⊢ chg i * chg j * (gi (2 * ge 0 k + 2 * ge 0 k) * rexp (-(2 * ge 0 k * (2 * ge 0 k) / (2 * ge 0 k + 2 * ge 0 k)) * ‖y i - y j‖ ^ 2)) = gi (2 * ge 0 k + 2 * ge 0 k) * (chg i * chg j * rexp (-ge 0 k * ‖y i - y j‖ ^ 2))
    rw [show 2*ge 0 k*(2*ge 0 k)/(2*ge 0 k+2*ge 0 k)=ge 0 k by field_simp; ring]; /-> ⊢ chg i * chg j * (gi (2 * ge 0 k + 2 * ge 0 k) * rexp (-ge 0 k * ‖y i - y j‖ ^ 2)) = … -/ ring
  rw [tri _ (fun i j => by rw [norm_sub_rev]; ring) (fun i => by unfold chg; split_ifs <;> simp)] at h1
  --> h1 : HI (fun x => f x * f x) (gi (2 * ge 0 k + 2 * ge 0 k) * (↑22 + 2 * ∑ i ∈ range 22, ∑ j ∈ range i, …))
  have h2 (B : Space) : HI (fun x => f x*ga (oB k) B x) (gi (2*ge 0 k+oB k)*∑ i∈range 22, chg i*exp (-ge 1 k*‖y i-B‖^2)) := by
    simp only [f,sum_mul,mul_sum]
    --> ⊢ HI (fun x => ∑ i ∈ range 22, chg i * ga (2 * ge 0 k) (y i) x * ga (oB k) B x) (∑ i ∈ range 22, gi (2 * ge 0 k + oB k) * (chg i * rexp (-ge 1 k * ‖y i - B‖ ^ 2)))
    refine HI.sum _ fun i _ => ((ga2 p2 (y i) B).mul (chg i)).cg (fun x => by ring) ?_
    --> i : ℕ;  x✝ : i ∈ range 22
    --> ⊢ chg i * (gi (2 * ge 0 k + oB k) * rexp (-(2 * ge 0 k * oB k / (2 * ge 0 k + oB k)) * ‖B - y i‖ ^ 2)) = …
    rw [show 2*ge 0 k*oB k/(2*ge 0 k+oB k)=ge 1 k by rw [div_eq_iff p2.ne']; unfold oB; field_simp; ring,norm_sub_rev]; /-> ⊢ chg i * (gi (2 * ge 0 k + oB k) * rexp (-ge 1 k * ‖y i - B‖ ^ 2)) = … -/ ring
  have h3 := ga2 (add_pos o o)
  --> h3 : ∀ (A B : Space), HI (fun x => ga (oB k) A x * ga (oB k) B x) (gi (oB k + oB k) * rexp (-(oB k * oB k / (oB k + oB k)) * ‖B - A‖ ^ 2))
  rw [show oB k*oB k/(oB k+oB k)=oB k/2 by field_simp; ring] at h3
  --> h3 : ∀ (A B : Space), HI … (gi (oB k + oB k) * rexp (-(oB k / 2) * ‖B - A‖ ^ 2))
  have g1 := giP p1
  --> g1 : 0 < gi (2 * ge 0 k + 2 * ge 0 k)
  have g2 := giP p2
  --> g2 : 0 < gi (2 * ge 0 k + oB k)
  unfold oS
  --> ⊢ 0 ≤ … + gc 1 k ^ 2 * gi (2 * ge 0 k + 2 * ge 0 k) / gc 0 k / gi (2 * ge 0 k + oB k) ^ 2 * gi (oB k + oB k) * (1 + rexp (-(oB k / 2) * 31.2929)) + … + … + …
  generalize gi (2*ge 0 k+2*ge 0 k)=G at *
  --> G : ℝ;  h1 : HI (fun x => f x * f x) (G * …);  g1 : 0 < G
  --> ⊢ 0 ≤ … + gc 1 k ^ 2 * G / gc 0 k / gi (2 * ge 0 k + oB k) ^ 2 * gi (oB k + oB k) * (1 + rexp (-(oB k / 2) * 31.2929)) + … + … + …
  generalize gi (2*ge 0 k+oB k)=H at *
  --> H : ℝ
  --> h2 : ∀ (B : Space), HI (fun x => f x * ga (oB k) B x) (H * ∑ i ∈ range 22, chg i * rexp (-ge 1 k * ‖y i - B‖ ^ 2))
  --> g2 : 0 < H
  --> ⊢ 0 ≤ … + gc 1 k ^ 2 * G / gc 0 k / H ^ 2 * gi (oB k + oB k) * (1 + rexp (-(oB k / 2) * 31.2929)) + … + … + …
  let l := gc 1 k*G/(gc 0 k*H)
  have := ((h1.add (((h2 B1).add (h2 B2)).mul (2*l))).add ((((h3 B1 B1).add (h3 B2 B2)).add ((h3 B2 B1).mul 2)).mul (l^2))).nn fun x => by linarith [sq_nonneg (f x+l*(ga (oB k) B1 x+ga (oB k) B2 x))]
  --> this : 0 ≤ G * (↑22 + 2 * ∑ i ∈ range 22, ∑ j ∈ range i, chg i * chg j * rexp (-ge 0 k * ‖y i - y j‖ ^ 2)) + 2 * l * (H * ∑ i ∈ range 22, chg i * rexp (-ge 1 k * ‖y i - B1‖ ^ 2) + H * ∑ i ∈ range 22, chg i * rexp (-ge 1 k * ‖y i - B2‖ ^ 2)) + l ^ 2 * (gi (oB k + oB k) * rexp (-(oB k / 2) * ‖B1 - B1‖ ^ 2) + gi (oB k + oB k) * rexp (-(oB k / 2) * ‖B2 - B2‖ ^ 2) + 2 * (gi (oB k + oB k) * rexp (-(oB k / 2) * ‖B1 - B2‖ ^ 2)))
  refine (mul_nonneg (show 0≤gc 0 k/(2*G) by positivity) this).trans_eq ?_
  simp only [mul_left_comm _ (gc _ k) (exp _),←mul_sum,BD,sub_self,norm_zero,zero_pow two_ne_zero,mul_zero,exp_zero,l]
  push_cast; field_simp; ring
end
noncomputable section
open MeasureTheory Real Numerics Finset
set_option maxHeartbeats 400000
lemma Sm.cp {E X : Type} [NormedAddCommGroup E] [NormedSpace ℝ E] [NormedAddCommGroup X] [NormedSpace ℝ X] {f : X → ℝ} (s : Sm f) {g : E → X} (c : ContDiff ℝ (⊤:ℕ∞) g) (p : X → E) (k : Continuous p) (l : ∀ x, p (g x)=x) : Sm fun x => f (g x) := ⟨s.1.comp c,s.2.comp_isClosedEmbedding (Function.LeftInverse.isClosedEmbedding l k c.continuous)⟩
lemma fdE {E X : Type} [NormedAddCommGroup E] [NormedSpace ℝ E] [NormedAddCommGroup X] [NormedSpace ℝ X] {f : X → ℝ} {g : E → ℝ} (s : Sm f) (t : Sm g) {x v y w} (h : ∀ t : ℝ, f (x+t•v)=g (y+t•w)) : fderiv ℝ f x v=fderiv ℝ g y w := by
  rw [←(s.df x).lineDeriv_eq_fderiv,←(t.df y).lineDeriv_eq_fderiv]; /-> ⊢ lineDeriv ℝ f x v = lineDeriv ℝ g y w -/ simp only [lineDeriv,h]
abbrev XX (n : ℕ) := Fin n → Space
def ins (i : Fin 8) (z : XX 7) (y : Space) : XX 8 := i.insertNth y z
@[fun_prop] lemma insC (i) : Continuous fun p : XX 7×Space => ins i p.1 p.2 := by unfold ins; /-> ⊢ Continuous fun p => i.insertNth p.2 p.1 -/ fun_prop
lemma insP (i : Fin 8) : MeasurePreserving (MeasurableEquiv.piFinSuccAbove (fun _ => Space) i).symm (volume.prod volume) volume := (volume_preserving_piFinSuccAbove _ i).symm
lemma insI (i) {f : XX 8 → ℝ} (h : Integrable f) : HI (fun z => ∫ y, f (ins i z y)) (∫ x, f x) := by
  have := (insP i).integrable_comp_of_integrable h
  --> this : Integrable (f ∘ ⇑(MeasurableEquiv.piFinSuccAbove (fun x => Space) i).symm) (volume.prod volume)
  exact ⟨this.integral_prod_right,(integral_prod_symm _ this).symm.trans ((insP i).integral_comp' f)⟩
def Anti (f : XX 8 → ℝ) := ∀ i j, i≠j → ∀ x, f (x∘Equiv.swap i j)= -f x
def Pau (Ψ : XX 7 → Space → ℝ) (N : ℝ) := ∀ g : Space → ℝ, Continuous g → ∀ a, HI (fun x => g x^2) a → ∃ b≤N*a, HI (fun z => (∫ y, g y*Ψ z y)^2) b
open Function in
lemma bessel {f : XX 8 → ℝ} (s : Sm f) (an : Anti f) (i) : Pau (fun z y => f (ins i z y)) ((∫ x, f x^2)/8) := by
  intro g c a h
  --> g : Space → ℝ;  c : Continuous g;  a : ℝ;  h : HI (fun x => g x ^ 2) a
  --> ⊢ ∃ b ≤ (∫ (x : XX 8), f x ^ 2) / 8 * a, HI (fun z => (∫ (y : Space), g y * (fun z y => f (ins i z y)) z y) ^ 2) b
  let A (i z) := ∫ y, g y*f (ins i z y)
  have Ac (i) : Continuous (A i) := by
    rw [←continuousOn_univ]
    --> ⊢ ContinuousOn (A i) Set.univ
    refine continuousOn_integral_of_compact_support (s.2.image (continuous_apply i)) ((c.comp continuous_snd).mul (s.c.comp (insC i))).continuousOn fun z y _ n => ?_
    --> z : XX 7;  y : Space;  x✝ : z ∈ Set.univ;  n : y ∉ (fun p => p i) '' tsupport f
    --> ⊢ g y * f (ins i z y) = 0
    rw [image_eq_zero_of_notMem_tsupport (f:=f) fun m => n ⟨_,m,by simp [ins]⟩,mul_zero]
  have Ai (i) : Integrable fun z => A i z^2 := by
    refine ((Ac i).pow 2).integrable_of_hasCompactSupport (.intro (s.2.image (f:=fun x k => x (i.succAbove k)) (by fun_prop)) fun z n => ?_)
    --> z : XX 7;  n : z ∉ (fun x k => x (i.succAbove k)) '' tsupport f  ⊢ (A i ^ 2) z = 0
    have e (y) : f (ins i z y)=0 := image_eq_zero_of_notMem_tsupport fun m => n ⟨_,m,by simp [ins]⟩
    simp [A,e]
  have pe (σ : Equiv.Perm (Fin 8)) : ∃ t : ℝ, t^2=1 ∧ ∀ x, f (x∘σ)=t*f x := by
    induction σ using Equiv.Perm.swap_induction_on with
    --> ⊢ ∃ t, t ^ 2 = 1 ∧ ∀ (x : Fin 8 → Space), f (x ∘ ⇑1) = t * f x
    | one => exact ⟨1,by simp⟩
    | swap_mul σ i j n e =>
      --> j : Fin 8;  n : i ≠ j;  e : ∃ t, t ^ 2 = 1 ∧ ∀ (x : Fin 8 → Space), f (x ∘ ⇑σ) = t * f x
      --> ⊢ ∃ t, t ^ 2 = 1 ∧ ∀ (x : Fin 8 → Space), f (x ∘ ⇑(Equiv.swap i j * σ)) = t * f x
      obtain ⟨t,k,e⟩ := e
      --> t : ℝ;  k : t ^ 2 = 1;  e : ∀ (x : Fin 8 → Space), f (x ∘ ⇑σ) = t * f x
      exact ⟨-t,by simpa using k,fun x => (e (x∘Equiv.swap i j)).trans (by rw [an i j n]; /-> x : Fin 8 → Space  ⊢ t * -f x = -t * f x -/ ring)⟩
  have Ae (i z) : A i z^2=A 0 z^2 := by
    obtain ⟨t,k,e⟩ := pe i.cycleRange
    --> t : ℝ;  k : t ^ 2 = 1;  e : ∀ (x : Fin 8 → Space), f (x ∘ ⇑i.cycleRange) = t * f x
    have r (y) : ins i z y=ins 0 z y∘i.cycleRange := by simp [ins,Fin.cons_comp_cycleRange]
    simp only [A,r,e,mul_left_comm _ t,integral_const_mul,mul_pow,k,one_mul]
  obtain ⟨b,Ab⟩ : ∃ b, ∀ i, ∫ z, A i z^2=b := ⟨_,fun i => congrArg _ (funext (Ae i))⟩
  refine ⟨b,?_,Ai i,Ab i⟩
  --> ⊢ b ≤ (∫ (x : XX 8), f x ^ 2) / 8 * a
  let u (i : Fin 8) (x : XX 8) := g (x i)*A i (i.removeNth x)
  have ui (i z y) : u i (ins i z y)=g y*A i z := by simp [u,ins]
  have u2 (i) : MemLp (u i) 2 volume := by
    refine (memLp_two_iff_integrable_sq (Continuous.aestronglyMeasurable (by have := Ac i; unfold u Fin.removeNth; fun_prop))).2 ?_
    --> ⊢ Integrable (fun x => u i x ^ 2) volume
    simp only [u,mul_pow]
    --> ⊢ Integrable (fun x => g (x i) ^ 2 * A i (i.removeNth x) ^ 2) volume
    exact (volume_preserving_piFinSuccAbove (fun _ => Space) i).integrable_comp_of_integrable (h.1.mul_prod (Ai i))
  have f2 : MemLp f 2 volume := s.c.memLp_of_hasCompactSupport s.2
  have K (i) (v : XX 8 → ℝ) (m : MemLp v 2 volume) (t : ℝ) (e : ∀ z, ∫ y, g y*v (ins i z y)=t*A i z) : HI (fun x => u i x*v x) (t*b) := by
    have I : Integrable fun x => u i x*v x := (u2 i).integrable_mul m
    refine ⟨I,?_⟩
    --> ⊢ ∫ (x : XX 8), (fun x => u i x * v x) x = t * b
    rw [←(insI i I).2,←Ab i,←integral_const_mul]
    --> ⊢ ∫ (x : XX 7), (fun z => ∫ (y : Space), u i (ins i z y) * v (ins i z y)) x = ∫ (a : XX 7), t * A i a ^ 2
    congr 1; ext z
    --> z : XX 7  ⊢ (fun z => ∫ (y : Space), u i (ins i z y) * v (ins i z y)) z = t * A i z ^ 2
    simp only [ui,mul_right_comm _ (A i z),integral_mul_const,e]; /-> ⊢ t * A i z * A i z = t * A i z ^ 2 -/ ring
  have uu (i j) : HI (fun x => u i x*u j x) ((if i=j then a else 0)*b) := K i _ (u2 j) _ fun z => by
    --> j : Fin 8;  z : XX 7  ⊢ ∫ (y : Space), g y * u j (ins i z y) = (if i = j then a else 0) * A i z
    split_ifs with n
    --> n : i = j  ⊢ ∫ (y : Space), g y * u j (ins i z y) = a * A i z
    · subst n; /-> ⊢ ∫ (y : Space), g y * u i (ins i z y) = a * A i z -/ simp only [ui,←mul_assoc,←sq,integral_mul_const,h.2]
    --> n : ¬i = j  ⊢ ∫ (y : Space), g y * u j (ins i z y) = 0 * A i z
    let T (y w) := g y*(g w*f (update (update (ins i z 0) i y) j w))
    have e (y) : g y*u j (ins i z y)=g (ins i z 0 j)*∫ w, T y w := by
      have r : ins i z y=update (ins i z 0) i y := by simp [ins]
      have q (x w) : ins j (j.removeNth x) w=update x j w := by simp [ins]
      rw [r]; simp only [u,A,q,T,integral_const_mul,update_of_ne (Ne.symm n)]; /-> ⊢ g y * (g (ins i z 0 j) * ∫ (y_1 : Space), g y_1 * f (update (update (ins i z 0) i y) j y_1)) = g (ins i z 0 j) * (g y * ∫ (a : Space), g a * f (update (update (ins i z 0) i y) j a)) -/ ring
    have I : Integrable (uncurry T) (volume.prod volume) := by
      have := s.c
      --> this : Continuous f
      refine Continuous.integrable_of_hasCompactSupport (by unfold T uncurry; fun_prop) ?_
      --> ⊢ HasCompactSupport (uncurry T)
      exact (s.2.comp_isClosedEmbedding (LeftInverse.isClosedEmbedding (f:=fun x : XX 8 => (x i,x j)) (g:=fun p => update (update (ins i z 0) i p.1) j p.2) (fun p => by simp [n]) (by fun_prop) (by fun_prop))).mul_left.mul_left
    have t (w y) : T y w= -T w y := by
      have : update (update (ins i z 0) i y) j w=update (update (ins i z 0) i w) j y∘Equiv.swap i j := by
        funext k; simp only [comp,update_apply,Equiv.swap_apply_def]; /-> k : Fin 8  ⊢ (if k = j then w else if k = i then y else ins i z 0 k) = if (if k = i then j else if k = j then i else k) = j then y else if (if k = i then j else if k = j then i else k) = i then w else ins i z 0 (if k = i then j else if k = j then i else k) -/ grind
      simp only [T]; rw [this,an i j n]; /-> ⊢ g y * (g w * -f (update (update (ins i z 0) i w) j y)) = -(g w * (g y * f (update (update (ins i z 0) i w) j y))) -/ ring
    have := (integral_integral_swap I).trans (congrArg _ (funext fun w => congrArg _ (funext (t w))))
    --> this : ∫ (x : Space) (y : Space), T x y = ∫ (w : Space) (x : Space), -T w x
    simp only [integral_neg] at this
    --> this : ∫ (x : Space) (y : Space), T x y = -∫ (x : Space) (y : Space), T x y
    simp only [e]; rw [integral_const_mul,show ∫ y, ∫ w, T y w=0 by linarith]; /-> ⊢ g (ins i z 0 j) * 0 = 0 * A i z -/ simp
  have U := HI.sum univ fun i _ => HI.sum univ fun j _ => uu i j
  --> U : HI (fun x => ∑ i, ∑ i_1, u i x * u i_1 x) (∑ i, ∑ i_1, (if i = i_1 then a else 0) * b)
  have V := HI.sum univ fun i _ => K i f f2 1 fun z => (one_mul _).symm
  --> V : HI (fun x => ∑ i, u i x * f x) (∑ i, 1 * b)
  have := discrim_le_zero (a:=∫ x, f x^2) (b:= -16*b) (c:=8*a*b) fun t => by
    --> t : ℝ  ⊢ 0 ≤ (∫ (x : XX 8), f x ^ 2) * (t * t) + -16 * b * t + 8 * a * b
    have := ((((HI.of f2.integrable_sq).mul (t^2)).sub (V.mul (2*t))).add U).nn fun x => by
      --> x : XX 8  ⊢ 0 ≤ t ^ 2 * f x ^ 2 - 2 * t * ∑ i, u i x * f x + ∑ i, ∑ i_1, u i x * u i_1 x
      simp only [←mul_sum,←sum_mul]; /-> ⊢ 0 ≤ t ^ 2 * f x ^ 2 - 2 * t * ((∑ i, u i x) * f x) + (∑ i, u i x) * ∑ i, u i x -/ linarith [sq_nonneg (t*f x-∑ i, u i x)]
    --> this : 0 ≤ (t ^ 2 * ∫ (x : XX 8), f x ^ 2) - 2 * t * ∑ i, 1 * b + ∑ i, ∑ i_1, (if i = i_1 then a else 0) * b
    simp at this; /-> this : 0 ≤ (t ^ 2 * ∫ (x : XX 8), f x ^ 2) - 2 * t * (8 * b) + 8 * (a * b) -/ linarith
  --> this : discrim (∫ (x : XX 8), f x ^ 2) (-16 * b) (8 * a * b) ≤ 0
  have p := mul_nonneg (integral_nonneg (μ:=volume) fun x => sq_nonneg (f x)) (h.nn fun _ => sq_nonneg _)
  --> p : 0 ≤ (∫ (x : XX 8), f x ^ 2) * a
  unfold discrim at this
  --> this : (-16 * b) ^ 2 - (4 * ∫ (x : XX 8), f x ^ 2) * (8 * a * b) ≤ 0
  by_contra! k
  --> k : (∫ (x : XX 8), f x ^ 2) / 8 * a < b  ⊢ False
  have : 0<b := by linarith
  nlinarith
def Good (Q : Space → ℝ) (C : ℝ) := ∀ Ψ : XX 7 → Space → ℝ, (Measurable fun p : XX 7×Space => Ψ p.1 p.2) → (∀ z, Sm (Ψ z)) → ∀ N, 0≤N → Pau Ψ N → ∃ e : XX 7 → ℝ, ∃ b≤N*C, HI e b ∧ ∀ z, ∫ x, Q x*Ψ z x^2≤(∫ x, G2 (Ψ z) x)/2+e z
def Gk {n} (f : XX n → ℝ) (i : Fin n) (x) := ∑ k, fderiv ℝ f x (Pi.single i (ee k))^2
lemma GkI {n} {f : XX n → ℝ} (s : Sm f) (i) : Integrable (Gk f i) := integrable_finset_sum _ fun k _ => (s.d _).s
lemma eight {f : XX 8 → ℝ} (s : Sm f) (an : Anti f) {Q C} (c : Continuous Q) (g : Good Q C) : 0≤∫ x, (∑ i, Gk f i x/2+(C-∑ i, Q (x i))*f x^2) := by
  have I (i : Fin 8) : Integrable fun x => Q (x i)*f x^2 := s.w (by fun_prop)
  have H (i : Fin 8) : ∫ x, Q (x i)*f x^2≤(∫ x, Gk f i x)/2+(∫ x, f x^2)/8*C := by
    have t (z) : Sm fun y => f (ins i z y) := s.cp (contDiff_pi.2 ((Fin.forall_iff_succAbove i).2 ⟨by simp only [ins,Fin.insertNth_apply_same]; fun_prop,fun j => by simp only [ins,Fin.insertNth_apply_succAbove]; fun_prop⟩)) (· i) (by fun_prop) (by simp [ins])
    obtain ⟨e,b,l,h,k⟩ := g (fun z y => f (ins i z y)) (s.c.comp (insC i)).measurable t _ (by positivity) (bessel s an i)
    --> e : XX 7 → ℝ;  b : ℝ;  l : b ≤ (∫ (x : XX 8), f x ^ 2) / 8 * C;  h : HI e b
    --> k : ∀ (z : XX 7), ∫ (x : Space), Q x * f (ins i z x) ^ 2 ≤ (∫ (x : Space), G2 (fun y => f (ins i z y)) x) / 2 + e z
    have d (z y) : G2 (fun y => f (ins i z y)) y=Gk f i (ins i z y) := sum_congr rfl fun k _ => congrArg (·^2) (fdE (t z) s fun t => congrArg f (funext ((Fin.forall_iff_succAbove i).2 (by simp [ins]))))
    have := (insI i (I i)).le (((insI i (GkI s i)).mul (1/2)).add h) fun z => by
      --> z : XX 7
      --> ⊢ ∫ (y : Space), Q (ins i z y i) * f (ins i z y) ^ 2 ≤ (1 / 2 * ∫ (y : Space), Gk f i (ins i z y)) + e z
      have := k z
      --> this : ∫ (x : Space), Q x * f (ins i z x) ^ 2 ≤ (∫ (x : Space), G2 (fun y => f (ins i z y)) x) / 2 + e z
      simp only [d] at this
      --> this : ∫ (x : Space), Q x * f (ins i z x) ^ 2 ≤ (∫ (x : Space), Gk f i (ins i z x)) / 2 + e z
      simp only [show ∀ y, ins i z y i=y by simp [ins]]; /-> ⊢ ∫ (y : Space), Q y * f (ins i z y) ^ 2 ≤ (1 / 2 * ∫ (y : Space), Gk f i (ins i z y)) + e z -/ linarith
    --> this : ∫ (x : XX 8), Q (x i) * f x ^ 2 ≤ (1 / 2 * ∫ (x : XX 8), Gk f i x) + b
    linarith
  rw [((((HI.sum univ fun i _ => ((HI.of (GkI s i)).mul (1/2)).sub (.of (I i))).add ((HI.of s.s).mul C)).cg (g:=fun x => ∑ i, Gk f i x/2+(C-∑ i, Q (x i))*f x^2) (fun x => by simp only [Fin.sum_univ_eight]; ring) rfl)).2]
  --> ⊢ 0 ≤ ∑ i, ((1 / 2 * ∫ (x : XX 8), Gk f i x) - ∫ (x : XX 8), Q (x i) * f x ^ 2) + C * ∫ (x : XX 8), f x ^ 2
  have := sum_le_sum fun i (_ : i∈univ) => H i
  --> this : ∑ i, ∫ (x : XX 8), Q (x i) * f x ^ 2 ≤ ∑ i, ((∫ (x : XX 8), Gk f i x) / 2 + (∫ (x : XX 8), f x ^ 2) / 8 * C)
  simp only [Fin.sum_univ_eight] at this ⊢; linarith
lemma spin {f : XX 22 → ℝ} (s : Sm f) (e : Fin 8⊕Fin 14≃Fin 22) (an : ∀ i j, i≠j → ∀ x, f (x∘Equiv.swap (e (.inl i)) (e (.inl j)))= -f x) {W : XX 22 → ℝ} (c : Continuous W)
 (h : ∀ z : XX 14, ∃ Q C, Continuous Q ∧ Good Q C ∧ ∀ y, W (fun i => Sum.elim y z (e.symm i))=C-∑ i, Q (y i)) : ∃ b, 0≤b ∧ HI (fun x => ∑ i, Gk f (e (.inl i)) x/2+W x*f x^2) b := by
  have I : Integrable fun x => ∑ i, Gk f (e (.inl i)) x/2+W x*f x^2 := (integrable_finset_sum _ fun i _ => (GkI s _).div_const 2).add (s.w c)
  refine ⟨_,?_,.of I⟩
  --> ⊢ 0 ≤ ∫ (x : XX 22), ∑ i, Gk f (e (Sum.inl i)) x / 2 + W x * f x ^ 2
  let E := (MeasurableEquiv.sumPiEquivProdPi fun _ : Fin 8⊕Fin 14 => Space).symm.trans (MeasurableEquiv.arrowCongr' e (.refl Space))
  have m : MeasurePreserving E (volume.prod volume) volume := (volume_preserving_arrowCongr' e (.refl Space) (.id _)).comp (volume_measurePreserving_sumPiEquivProdPi_symm _)
  rw [←m.integral_comp']; erw [integral_prod_symm _ (m.integrable_comp_of_integrable I)]
  --> ⊢ 0 ≤ ∫ (y : Fin 14 → Space) (x : Fin 8 → Space), ((fun x => …) ∘ ⇑E) (x, y)
  refine integral_nonneg fun z => ?_
  --> z : Fin 14 → Space
  --> ⊢ 0 z ≤ ∫ (x : Fin 8 → Space), ((fun x => ∑ i, Gk f (e (Sum.inl i)) x / 2 + W x * f x ^ 2) ∘ ⇑E) (x, z)
  obtain ⟨Q,C,q,g,w⟩ := h z
  --> Q : Space → ℝ;  C : ℝ;  q : Continuous Q;  g : Good Q C
  --> w : ∀ (y : Fin 8 → Space), (W fun i => Sum.elim y z (e.symm i)) = C - ∑ i, Q (y i)
  have v (y) : E (y,z)=fun i => Sum.elim y z (e.symm i) := rfl
  have t : Sm fun y => f (E (y,z)) := s.cp (contDiff_pi.2 fun i => by simp only [v]; cases e.symm i <;> simp only [Sum.elim_inl,Sum.elim_inr] <;> fun_prop) (fun x i => x (e (.inl i))) (by fun_prop) (by simp [v])
  refine (eight t (fun i j n y => ?_) q g).trans_eq (congrArg _ (funext fun y => ?_))
  --> i j : Fin 8;  n : i ≠ j;  y : Fin 8 → Space  ⊢ f (E (y ∘ ⇑(Equiv.swap i j), z)) = -f (E (y, z))
  · beta_reduce; rw [←an i j n]; congr 1; funext k
    --> k : Fin 22
    --> ⊢ E (y ∘ ⇑(Equiv.swap i j), z) k = (E (y, z) ∘ ⇑(Equiv.swap (e (Sum.inl i)) (e (Sum.inl j)))) k
    obtain ⟨k,rfl⟩ := e.surjective k
    --> k : Fin 8 ⊕ Fin 14
    --> ⊢ E (y ∘ ⇑(Equiv.swap i j), z) (e k) = (E (y, z) ∘ ⇑(Equiv.swap (e (Sum.inl i)) (e (Sum.inl j)))) (e k)
    rcases k with k|k <;> simp [v,Equiv.swap_apply_def]
    --> k : Fin 8
    --> ⊢ y (if k = i then j else if k = j then i else k) = Sum.elim y z (e.symm (if k = i then e (Sum.inl j) else if k = j then e (Sum.inl i) else e (Sum.inl k)))
    split_ifs <;> simp
  --> y : XX 8
  --> ⊢ ∑ i, Gk (fun y => f (E (y, z))) i y / 2 + (C - ∑ i, Q (y i)) * f (E (y, z)) ^ 2 = … (y, z)
  rw [←w]; refine congrArg (·+_) (sum_congr rfl fun i _ => congrArg (·/2) (sum_congr rfl fun k _ => congrArg (·^2) (fdE t s fun t => congrArg f (funext fun j => ?_))))
  --> i : Fin 8;  x✝¹ : i ∈ univ;  k : Fin 3;  x✝ : k ∈ univ;  t : ℝ;  j : Fin 22
  --> ⊢ E (y + t • Pi.single i (ee k), z) j = (E (y, z) + t • Pi.single (e (Sum.inl i)) (ee k)) j
  obtain ⟨j,rfl⟩ := e.surjective j
  --> j : Fin 8 ⊕ Fin 14
  --> ⊢ E (y + t • Pi.single i (ee k), z) (e j) = (E (y, z) + t • Pi.single (e (Sum.inl i)) (ee k)) (e j)
  rcases j with j|j <;> simp [v,Pi.single_apply]
end
noncomputable section
open MeasureTheory Real Numerics Finset
set_option maxHeartbeats 400000
lemma couG {X : Type} [MeasureSpace X] [SFinite (volume : Measure X)] {f d : X → ℝ} (mf : Measurable f) (md : Measurable d) (f0 : ∀ x, 0≤f x) (d0 : ∀ x, 0≤d x) {p M D : ℝ} (p0 : 0<p)
 (h : ∀ t : ℝ, HI (fun x => f x*exp (-t^2*d x^2)) (M*((√p/√(p+t^2))^3*exp (-(p*t^2/(p+t^2))*D)))) : HI (fun x => f x/d x) (M*cou p (D)) := by
  let P (u : ℝ) := ∫ s in 0..u, exp (-(p*D)*s^2)
  have dP (u) : HasDerivAt P (exp (-(p*D)*u^2)) u := (Continuous.integral_hasStrictDerivAt (f:=fun s => exp (-(p*D)*s^2)) (by fun_prop) 0 u).hasDerivAt
  have de (t : ℝ) (_ : t∈Set.Ici 0) : HasDerivAt (fun t => M*√p*P (t/√(p+t^2))) (∫ x, f x*exp (-t^2*d x^2)) t := by
    have q : 0<p+t^2 := by positivity
    have r := sqrt_pos.2 q
    --> r : 0 < √(p + t ^ 2)
    refine (((dP _).comp t ((hasDerivAt_id' t).fun_div (((hasDerivAt_pow 2 t).const_add p).sqrt q.ne') r.ne')).const_mul (M*√p)).congr_deriv ?_
    --> ⊢ M * √p * (rexp (-(p * D) * (t / √(p + t ^ 2)) ^ 2) * ((1 * √(p + t ^ 2) - t * (↑2 * t ^ (2 - 1) / (2 * √(p + t ^ 2)))) / √(p + t ^ 2) ^ 2)) = ∫ (x : X), f x * rexp (-t ^ 2 * d x ^ 2)
    rw [(h t).2,show -(p*D)*(t/√(p+t^2))^2= -(p*t^2/(p+t^2))*D by rw [div_pow,sq_sqrt q.le]; /-> ⊢ -(p * D) * (t ^ 2 / (p + t ^ 2)) = -(p * t ^ 2 / (p + t ^ 2)) * D -/ ring]
    --> ⊢ M * √p * (rexp (-(p * t ^ 2 / (p + t ^ 2)) * D) * …) = M * ((√p / √(p + t ^ 2)) ^ 3 * rexp (-(p * t ^ 2 / (p + t ^ 2)) * D))
    generalize exp _=e
    --> e : ℝ  ⊢ M * √p * (e * …) = M * ((√p / √(p + t ^ 2)) ^ 3 * e)
    norm_num; field_simp; rw [sq_sqrt q.le,sq_sqrt p0.le]; /-> ⊢ M * e * (p + t ^ 2 - t ^ 2) = M * p * e -/ ring
  have li : Filter.Tendsto (fun t => t/√(p+t^2)) .atTop (nhds 1) := by
    have := ((((Filter.tendsto_pow_atTop (α:=ℝ) two_ne_zero).const_div_atTop p).add_const 1).sqrt).inv₀ (by simp)
    --> this : Filter.Tendsto (fun x => (√(p / x ^ 2 + 1))⁻¹) Filter.atTop (nhds (√(0 + 1))⁻¹)
    simp only [zero_add,sqrt_one,inv_one] at this
    --> this : Filter.Tendsto (fun x => (√(p / x ^ 2 + 1))⁻¹) Filter.atTop (nhds 1)
    refine this.congr' ?_
    --> ⊢ (fun x => (√(p / x ^ 2 + 1))⁻¹) =ᶠ[Filter.atTop] fun t => t / √(p + t ^ 2)
    filter_upwards [Filter.eventually_gt_atTop 0] with t k
    --> t : ℝ;  k : 0 < t  ⊢ (√(p / t ^ 2 + 1))⁻¹ = t / √(p + t ^ 2)
    rw [div_add_one (by positivity),sqrt_div (by positivity),sqrt_sq k.le,inv_div]
  have l := ((dP 1).continuousAt.tendsto.comp li).const_mul (M*√p)
  --> l : Filter.Tendsto (fun x => M * √p * (P ∘ fun t => t / √(p + t ^ 2)) x) Filter.atTop (nhds (M * √p * P 1))
  have n (t : ℝ) (x) : 0≤f x*exp (-t^2*d x^2) := mul_nonneg (f0 x) (exp_pos _).le
  have I : Integrable (fun q : ℝ×X => f q.2*exp (-q.1^2*d q.2^2)) ((volume.restrict (Set.Ioi 0)).prod volume) := by
    refine (integrable_prod_iff (Measurable.aestronglyMeasurable (by fun_prop))).2 ⟨.of_forall fun t => (h t).1,?_⟩
    --> ⊢ Integrable (fun x => ∫ (y : X), ‖f (x, y).2 * rexp (-(x, y).1 ^ 2 * d (x, y).2 ^ 2)‖) (volume.restrict (Set.Ioi 0))
    simp only [norm_of_nonneg (n _ _)]
    --> ⊢ Integrable (fun x => ∫ (y : X), f y * rexp (-x ^ 2 * d y ^ 2)) (volume.restrict (Set.Ioi 0))
    exact integrableOn_Ioi_deriv_of_nonneg' de (fun t _ => integral_nonneg (n t)) l
  refine (HI.mul ⟨I.integral_prod_right,(integral_prod_symm _ I).symm.trans ((integral_prod _ I).trans (integral_Ioi_of_hasDerivAt_of_nonneg' de (fun t _ => integral_nonneg (n t)) l))⟩ (2/√π)).cg (fun x => ?_) ?_
  --> x : X
  --> ⊢ 2 / √π * ∫ (x_1 : ℝ) in Set.Ioi 0, f (x_1, x).2 * rexp (-(x_1, x).1 ^ 2 * d (x_1, x).2 ^ 2) = f x / d x
  · simp only [show ∀ t : ℝ, -t^2*d x^2= -d x^2*t^2 from fun t => by ring]
    --> ⊢ 2 / √π * ∫ (x_1 : ℝ) in Set.Ioi 0, f x * rexp (-d x ^ 2 * x_1 ^ 2) = f x / d x
    rw [integral_const_mul,integral_gaussian_Ioi,sqrt_div pi_pos.le,sqrt_sq (d0 x)]; /-> ⊢ 2 / √π * (f x * (√π / d x / 2)) = f x / d x -/ field_simp
  --> ⊢ 2 / √π * (M * √p * P 1 - M * √p * P (0 / √(p + 0 ^ 2))) = M * cou p D
  · simp [P,cou,boys]; /-> ⊢ 2 / √π * (M * √p * ∫ (s : ℝ) in 0..1, rexp (-(p * D * s ^ 2))) = M * (2 * √p / √π * ∫ (s : ℝ) in 0..1, rexp (-(p * D * s ^ 2))) -/ ring
lemma giR {a b} (h : 0<a) (k : 0<b) : gi b=gi a*(√a/√b)^3 := by simp only [gi,sqrt_div pi_pos.le]; /-> ⊢ (√π / √b) ^ 3 = (√π / √a) ^ 3 * (√a / √b) ^ 3 -/ field_simp
lemma cou1 {p} (h : 0<p) (P C : Space) : HI (fun x => ga p P x/‖x-C‖) (gi p*cou p (‖P-C‖^2)) :=
  couG (by fun_prop) (by fun_prop) (fun _ => (exp_pos _).le) (fun _ => norm_nonneg _) h fun t => by
    --> ⊢ HI (fun x => rexp (-p * ‖x - P‖ ^ 2) * rexp (-t ^ 2 * ‖x - C‖ ^ 2)) (gi p * ((√p / √(p + t ^ 2)) ^ 3 * rexp (-(p * t ^ 2 / (p + t ^ 2)) * ‖P - C‖ ^ 2)))
    have k : 0<p+t^2 := by positivity
    exact (ga2 k P C).cg (fun _ => rfl) (by rw [giR h k,norm_sub_rev,mul_assoc])
lemma cou2 {p q} (h : 0<p) (k : 0<q) (P Q : Space) : HI (fun x : Space×Space => ga p P x.1*ga q Q x.2/‖x.1-x.2‖) (gi p*gi q*cou (p*q/(p+q)) (‖P-Q‖^2)) := by
  refine couG (by unfold ga; fun_prop) (by fun_prop) (fun _ => by unfold ga; positivity) (fun _ => norm_nonneg _) (by positivity) fun t => ?_
  --> t : ℝ
  --> ⊢ HI (fun x => ga p P x.1 * ga q Q x.2 * rexp (-t ^ 2 * ‖x.1 - x.2‖ ^ 2)) (gi p * gi q * ((√(p * q / (p + q)) / √(p * q / (p + q) + t ^ 2)) ^ 3 * rexp (-(p * q / (p + q) * t ^ 2 / (p * q / (p + q) + t ^ 2)) * ‖P - Q‖ ^ 2)))
  have a (x) : HI (fun y => ga p P x*ga q Q y*exp (-t^2*‖x-y‖^2)) (gi (q+t^2)*(ga p P x*ga (q*t^2/(q+t^2)) Q x)) := ((ga2 (show 0<q+t^2 by positivity) Q x).mul (ga p P x)).cg (fun y => by rw [norm_sub_rev]; unfold ga; ring) (by unfold ga; /-> x : Space  ⊢ rexp (-p * ‖x - P‖ ^ 2) * (gi (q + t ^ 2) * rexp (-(q * t ^ 2 / (q + t ^ 2)) * ‖x - Q‖ ^ 2)) = gi (q + t ^ 2) * (rexp (-p * ‖x - P‖ ^ 2) * rexp (-(q * t ^ 2 / (q + t ^ 2)) * ‖x - Q‖ ^ 2)) -/ ring)
  have b := (ga2 (show 0<p+q*t^2/(q+t^2) by positivity) P Q).mul (gi (q+t^2))
  --> b : HI (fun x => gi (q + t ^ 2) * (ga p P x * ga (q * t ^ 2 / (q + t ^ 2)) Q x)) (gi (q + t ^ 2) * (gi (p + q * t ^ 2 / (q + t ^ 2)) * rexp (-(p * (q * t ^ 2 / (q + t ^ 2)) / (p + q * t ^ 2 / (q + t ^ 2))) * ‖Q - P‖ ^ 2)))
  have I : Integrable (fun x : Space×Space => ga p P x.1*ga q Q x.2*exp (-t^2*‖x.1-x.2‖^2)) (volume.prod volume) := by
    refine (integrable_prod_iff (Continuous.aestronglyMeasurable (by unfold ga; fun_prop))).2 ⟨.of_forall fun x => (a x).1,b.1.congr (.of_forall fun x => (a x).2.symm.trans ?_)⟩
    --> x : Space
    --> ⊢ ∫ (x_1 : Space), (fun y => ga p P x * ga q Q y * rexp (-t ^ 2 * ‖x - y‖ ^ 2)) x_1 = (fun x => ∫ (y : Space), ‖ga p P (x, y).1 * ga q Q (x, y).2 * rexp (-t ^ 2 * ‖(x, y).1 - (x, y).2‖ ^ 2)‖) x
    simp [ga]
  refine ⟨I,(integral_prod _ I).trans ?_⟩
  --> ⊢ ∫ (x : Space) (y : Space), ga p P (x, y).1 * ga q Q (x, y).2 * rexp (-t ^ 2 * ‖(x, y).1 - (x, y).2‖ ^ 2) = gi p * gi q * …
  simp only [fun x => (a x).2]
  --> ⊢ ∫ (x : Space), gi (q + t ^ 2) * (ga p P x * ga (q * t ^ 2 / (q + t ^ 2)) Q x) = …
  rw [b.2,←mul_assoc,←mul_assoc,norm_sub_rev]; congr 1
  --> ⊢ gi (q + t ^ 2) * gi (p + q * t ^ 2 / (q + t ^ 2)) = gi p * gi q * …
  · simp only [gi,←mul_pow]; congr 1
    --> ⊢ √(π / (q + t ^ 2)) * √(π / (p + q * t ^ 2 / (q + t ^ 2))) = √(π / p) * √(π / q) * …
    rw [←sqrt_div (by positivity),←sqrt_mul (by positivity),←sqrt_mul (by positivity),←sqrt_mul (by positivity)]; congr 1; field_simp; /-> ⊢ q * p + t ^ 2 * (p + q) = (q + t ^ 2) * p + q * t ^ 2 -/ ring
  --> ⊢ rexp (-(p * (q * t ^ 2 / (q + t ^ 2)) / (p + q * t ^ 2 / (q + t ^ 2))) * ‖P - Q‖ ^ 2) = …
  · congr 3; field_simp; /-> ⊢ t ^ 2 * (p * q + t ^ 2 * (p + q)) = t ^ 2 * (p * (q + t ^ 2) + q * t ^ 2) -/ ring
lemma mom {p : ℝ} (h : 0<p) (P a b : ℝ) : HI (fun x => (x-a)*(x-b)*exp (-p*(x-P)^2)) ((1/(2*p)+(P-a)*(P-b))*√(π/p)) := …  -- left out, as it's proved elsewhere
def BP (a : ℕ) : Space := WithLp.toLp 2 fun k => bp a k
def bf (a : ℕ) := ga (ex a) (BP a)
lemma exP (a b) : 0<ex a+ex b := by unfold ex; /-> ⊢ 0 < rexp (be a) + rexp (be b) -/ positivity
def CP (a b) := ctr (ex a) (ex b) (BP a) (BP b)
lemma CPk (a b k) : CP a b k=cen a b k := by simp [CP,ctr,BP,cen]; /-> ⊢ (ex a + ex b)⁻¹ * (ex a * bp a ↑k) + (ex a + ex b)⁻¹ * (ex b * bp b ↑k) = (ex a * bp a ↑k + ex b * bp b ↑k) / (ex a + ex b) -/ ring
lemma bfM (a b x) : bf a x*bf b x=ov a b/gi (ex a+ex b)*ga (ex a+ex b) (CP a b) x := by
  rw [bf,bf,gaM (exP a b),ov,mul_div_cancel_left₀ _ (giP (exP a b)).ne',nsq,sum_range]; /-> ⊢ rexp (-(ex a * ex b / (ex a + ex b)) * ∑ k, (BP a - BP b).ofLp k ^ 2) * ga (ex a + ex b) (ctr (ex a) (ex b) (BP a) (BP b)) x = rexp (-(ex a * ex b / (ex a + ex b)) * ∑ i, (bp a ↑i - bp b ↑i) ^ 2) * ga (ex a + ex b) (CP a b) x -/ rfl
lemma ovI (a b) : HI (fun x => bf a x*bf b x) (ov a b) := ((ga1 (exP a b) _).mul _).cg (fun x => (bfM a b x).symm) (div_mul_cancel₀ _ (giP (exP a b)).ne')
def NP (n : ℕ) : Space := WithLp.toLp 2 fun k => nuc n k
lemma attI (n a b) : HI (fun x => bf a x*bf b x*‖x-NP n‖⁻¹) (att n a b) := by
  refine ((cou1 (exP a b) (CP a b) (NP n)).mul (ov a b/gi (ex a+ex b))).cg (fun x => by rw [bfM]; ring) ?_
  --> ⊢ ov a b / gi (ex a + ex b) * (gi (ex a + ex b) * cou (ex a + ex b) (‖CP a b - NP n‖ ^ 2)) = att n a b
  have := giP (exP a b)
  --> this : 0 < gi (ex a + ex b)
  simp only [att,nsq,sum_range,PiLp.sub_apply,CPk,NP]; /-> ⊢ ov a b / gi (ex a + ex b) * (gi (ex a + ex b) * cou (ex a + ex b) (∑ x, (cen a b ↑x - nuc n ↑x) ^ 2)) = ov a b * cou (ex a + ex b) (∑ i, (cen a b ↑i - nuc n ↑i) ^ 2) -/ field_simp
lemma eriI (a b c d) : HI (fun x : Space×Space => bf c x.2*bf d x.2*(bf a x.1*bf b x.1/‖x.1-x.2‖)) (eri a b c d) := by
  refine ((cou2 (exP a b) (exP c d) (CP a b) (CP c d)).mul (ov a b/gi (ex a+ex b)*(ov c d/gi (ex c+ex d)))).cg (fun x => by rw [bfM,bfM]; ring) ?_
  --> ⊢ ov a b / gi (ex a + ex b) * (ov c d / gi (ex c + ex d)) * (gi (ex a + ex b) * gi (ex c + ex d) * cou ((ex a + ex b) * (ex c + ex d) / (ex a + ex b + (ex c + ex d))) (‖CP a b - CP c d‖ ^ 2)) = eri a b c d
  have := giP (exP a b)
  --> this : 0 < gi (ex a + ex b)
  have := giP (exP c d)
  --> this : 0 < gi (ex c + ex d)
  simp only [eri,nsq,sum_range,PiLp.sub_apply,CPk]; /-> ⊢ … * (gi (ex a + ex b) * gi (ex c + ex d) * cou … (∑ x, (cen a b ↑x - cen c d ↑x) ^ 2)) = ov a b * ov c d * cou ((ex a + ex b) * (ex c + ex d) / (ex a + ex b + (ex c + ex d))) (∑ i, (cen a b ↑i - cen c d ↑i) ^ 2) -/ field_simp
@[fun_prop] lemma bfS (a) : ContDiff ℝ (⊤:ℕ∞) (bf a) := by unfold bf ga; simp only [nsq]; /-> ⊢ ContDiff ℝ ↑⊤ fun x => rexp (-ex a * ∑ x_1, (x - BP a).ofLp x_1 ^ 2) -/ fun_prop
def bd (k : Fin 3) (a) (x : Space) := -2*ex a*(x k-bp a k)*bf a x
lemma bfD (k a x) : HasDerivAt (fun t : ℝ => bf a (x+t•ee k)) (bd k a x) 0 := by
  refine ((((((hasDerivAt_id' (0:ℝ)).smul_const (ee k)).const_add x).sub_const (BP a)).norm_sq.const_mul (-ex a)).exp).congr_deriv ?_
  --> ⊢ rexp (-ex a * ‖x + 0 • ee k - BP a‖ ^ 2) * (-ex a * (2 * inner ℝ (x + 0 • ee k - BP a) (1 • ee k))) = bd k a x
  simp [bd,bf,ga,ee,EuclideanSpace.inner_single_right,BP]; /-> ⊢ rexp (-(ex a * ‖x - WithLp.toLp 2 fun k => bp a ↑k‖ ^ 2)) * (ex a * (2 * (x.ofLp k - bp a ↑k))) = 2 * ex a * (x.ofLp k - bp a ↑k) * rexp (-(ex a * ‖x - WithLp.toLp 2 fun k => bp a ↑k‖ ^ 2)) -/ ring
def kk (k a b : ℕ) := 2*(ov a b*(ex a*ex b/(ex a+ex b)+2*ex a*ex b*(cen a b k-bp a k)*(cen a b k-bp b k)))
lemma kinI (k a b) : HI (fun x => bd k a x*bd k b x) (kk k a b) := by
  have p := exP a b
  --> p : 0 < ex a + ex b
  have H (j : Fin 3) : HI (fun x => (if j=k then (x-bp a k)*(x-bp b k) else 1)*exp (-(ex a+ex b)*(x-cen a b j)^2)) ((if j=k then 1/(2*(ex a+ex b))+(cen a b j-bp a k)*(cen a b j-bp b k) else 1)*√(π/(ex a+ex b))) := by
    split_ifs
    --> h✝ : j = k
    --> ⊢ HI (fun x => (x - bp a ↑k) * (x - bp b ↑k) * …) ((1 / (2 * (ex a + ex b)) + …) * √(π / (ex a + ex b)))
    · exact mom p ..
    --> h✝ : ¬j = k
    --> ⊢ HI (fun x => 1 * rexp (-(ex a + ex b) * (x - cen a b ↑j) ^ 2)) (1 * √(π / (ex a + ex b)))
    · exact HI.mul ⟨(g0I p).1.comp_sub_right _,(integral_sub_right_eq_self (fun x => exp (-(ex a+ex b)*x^2)) _).trans (g0I p).2⟩ 1
  refine ((prodI H).mul (4*ex a*ex b*(ov a b/gi (ex a+ex b)))).cg (fun x => ?_) ?_ <;> simp only [prod_mul_distrib,prod_ite_eq',mem_univ,if_true]
  --> x : Space
  --> ⊢ 4 * ex a * ex b * (ov a b / gi (ex a + ex b)) * ((x.ofLp k - bp a ↑k) * (x.ofLp k - bp b ↑k) * ∏ x_1, rexp (-(ex a + ex b) * (x.ofLp x_1 - cen a b ↑x_1) ^ 2)) = bd k a x * bd k b x
  · have := bfM a b x
    --> this : bf a x * bf b x = ov a b / gi (ex a + ex b) * ga (ex a + ex b) (CP a b) x
    simp only [ga,nsq,mul_sum,exp_sum,PiLp.sub_apply,CPk] at this
    --> this : bf a x * bf b x = ov a b / gi (ex a + ex b) * ∏ x_1, rexp (-(ex a + ex b) * (x.ofLp x_1 - cen a b ↑x_1) ^ 2)
    unfold bd; /-> ⊢ … = -2 * ex a * (x.ofLp k - bp a ↑k) * bf a x * (-2 * ex b * (x.ofLp k - bp b ↑k) * bf b x) -/ linear_combination -4*ex a*ex b*(x k-bp a k)*(x k-bp b k)*this
  --> ⊢ 4 * ex a * ex b * (ov a b / gi (ex a + ex b)) * ((1 / (2 * (ex a + ex b)) + (cen a b ↑k - bp a ↑k) * (cen a b ↑k - bp b ↑k)) * ∏ x, √(π / (ex a + ex b))) = kk (↑k) a b
  · simp only [Fin.prod_univ_three,gi,kk]; field_simp; /-> ⊢ 4 * ex a * ex b * ov a b * (1 + (ex a + ex b) * 2 * (cen a b ↑k - bp a ↑k) * (cen a b ↑k - bp b ↑k)) = ex a * ex b * ov a b * 2 ^ 2 * (1 + (ex a + ex b) * 2 * (cen a b ↑k - bp a ↑k) * (cen a b ↑k - bp b ↑k)) -/ ring
lemma bil {X : Type} [MeasureSpace X] {f : ℕ → X → ℝ} {w : X → ℝ} {m : ℕ → ℕ → ℝ} (h : ∀ a b, HI (fun x => f a x*f b x*w x) (m a b)) (c d : ℕ → ℝ) : HI (fun x => (∑ a∈range nB, c a*f a x)*(∑ a∈range nB, d a*f a x)*w x) (∑ a∈range nB, ∑ b∈range nB, c a*d b*m a b) := by
  simp only [sum_mul_sum]; simp only [sum_mul]
  --> ⊢ HI (fun x => ∑ x_1 ∈ range nB, ∑ i ∈ range nB, c x_1 * f x_1 x * (d i * f i x) * w x) …
  exact HI.sum _ fun a _ => HI.sum _ fun b _ => ((h a b).mul (c a*d b)).cg (fun x => by ring) rfl
def lc (c : ℕ → ℝ) (x) := ∑ a∈range nB, c a*bf a x
def ip (c d : ℕ → ℝ) := ∑ a∈range nB, ∑ b∈range nB, c a*d b*ov a b
lemma ipI (c d) : HI (fun x => lc c x*lc d x) (ip c d) := (bil (f:=bf) (w:=fun _ => 1) (m:=ov) (by simpa using ovI) c d).cg (fun _ => mul_one _) rfl
lemma ipS (c d) : ip c d=ip d c := by rw [←(ipI c d).2,←(ipI d c).2]; /-> ⊢ ∫ (x : Space), (fun x => lc c x * lc d x) x = ∫ (x : Space), (fun x => lc d x * lc c x) x -/ simp only [mul_comm]
def ph (i) := lc (co i)
def pd (k i x) := ∑ a∈range nB, co i a*bd k a x
def pk (k i j) := ∑ a∈range nB, ∑ b∈range nB, co i a*co j b*kk k a b
lemma pdI (k i j) : HI (fun x => pd k i x*pd k j x) (pk k i j) := (bil (f:=bd k) (w:=fun _ => 1) (m:=kk k) (by simpa using kinI k) _ _).cg (fun _ => mul_one _) rfl
lemma pkS (i) : ∑ k : Fin 3, pk k i i=2*ok i := by
  simp only [ok,kin,sum_range (n:=3),Fin.sum_univ_three,pk,←sum_add_distrib,mul_sum,kk]; congr! 2; /-> a✝¹ : x✝¹ ∈ range nB;  a✝ : x✝ ∈ range nB  ⊢ (long) -/ ring
lemma phD (k i x) : HasDerivAt (fun t : ℝ => ph i (x+t•ee k)) (pd k i x) 0 := by unfold ph lc pd; /-> ⊢ HasDerivAt (fun t => ∑ a ∈ range nB, co i a * bf a (x + t • ee k)) (∑ a ∈ range nB, co i a * bd k a x) 0 -/ exact HasDerivAt.fun_sum fun a _ => (bfD k a x).const_mul _
lemma twoI (i j k l) : HI (fun x : Space×Space => ‖x.1-x.2‖⁻¹*(ph i x.1*ph j x.1)*(ph k x.2*ph l x.2)) (two i j k l) :=
  (bil (f:=fun a (x : Space×Space) => bf a x.1) (w:=fun x => ph k x.2*ph l x.2/‖x.1-x.2‖) (fun a b => (bil (eriI a b) (co k) (co l)).cg (fun x => by unfold ph lc; ring) rfl) (co i) (co j)).cg (fun x => by unfold ph lc; ring) rfl
lemma twoS (i j k l) : two i j k l=two k l i j := by
  rw [←(twoI i j k l).2,←(twoI k l i j).2]; refine (integral_prod_swap _).symm.trans (congrArg _ (funext fun x => ?_))
  --> x : Space × Space
  --> ⊢ ‖x.swap.1 - x.swap.2‖⁻¹ * (ph i x.swap.1 * ph j x.swap.1) * (ph k x.swap.2 * ph l x.swap.2) = (fun x => ‖x.1 - x.2‖⁻¹ * (ph k x.1 * ph l x.1) * (ph i x.2 * ph j x.2)) x
  simp only [Prod.swap,norm_sub_rev x.2]; /-> ⊢ ‖x.1 - x.2‖⁻¹ * (ph i x.2 * ph j x.2) * (ph k x.1 * ph l x.1) = … -/ ring
lemma orth (F : Facts) {i j} (a : i<22) (b : j<22) (l : lab i=lab j) : HI (fun x => ph i x*ph j x) (if i=j then 1 else 0) := by
  have st (k i) : gsm (k+1) i=if k < i ∧ lab i=lab k then fun a => gsm k i a-ip (gsm k i) (gsm k k)/nrm k*gsm k k a else gsm k i := by
    funext a; rw [gsm]; /-> a : ℕ  ⊢ (if k + 1 = 0 then bc i a else if k + 1 - 1 < i ∧ lab i = lab (k + 1 - 1) then gsm (k + 1 - 1) i a - ((∑ b ∈ range nB, ∑ c ∈ range nB, gsm (k + 1 - 1) i b * gsm (k + 1 - 1) (k + 1 - 1) c * ov b c) / ∑ b ∈ range nB, ∑ c ∈ range nB, gsm (k + 1 - 1) (k + 1 - 1) b * gsm (k + 1 - 1) (k + 1 - 1) c * ov b c) * gsm (k + 1 - 1) (k + 1 - 1) a else gsm (k + 1 - 1) i a) = (if k < i ∧ lab i = lab k then … else gsm k i) a -/ by_cases h : k < i ∧ lab i=lab k <;> simp [h,ip,nrm]
  have li (c d e : ℕ → ℝ) (t : ℝ) : ip (fun a => c a-t*d a) e=ip c e-t*ip d e := by simp only [ip,sub_mul,sum_sub_distrib,mul_sum,mul_assoc]
  have nn (k) : ip (gsm k k) (gsm k k)=nrm k := rfl
  have H (k) : ∀ i j, i<22 → k≤ i → j<k → lab i=lab j → ip (gsm k i) (gsm j j)=0 := by
    induction k with
    --> ⊢ ∀ (i j : ℕ), i < 22 → 0 ≤ i → j < 0 → lab i = lab j → ip (gsm 0 i) (gsm j j) = 0
    | zero => simp
    | succ k e =>
      --> e : ∀ (i j : ℕ), i < 22 → k ≤ i → j < k → lab i = lab j → ip (gsm k i) (gsm j j) = 0
      --> ⊢ ∀ (i j : ℕ), i < 22 → k + 1 ≤ i → j < k + 1 → lab i = lab j → ip (gsm (k + 1) i) (gsm j j) = 0
      intro i j a b c l
      --> a✝ : i✝ < 22;  b✝ : j✝ < 22;  l✝ : lab i✝ = lab j✝;  b : k + 1 ≤ i;  c : j < k + 1
      rw [st]; rcases Nat.lt_succ_iff_lt_or_eq.1 c with c|rfl
      --> c : j < k
      --> ⊢ ip (if k < i ∧ lab i = lab k then fun a => gsm k i a - ip (gsm k i) (gsm k k) / nrm k * gsm k k a else gsm k i) (gsm j j) = 0
      · have := e i j a (by omega) c l
        --> this : ip (gsm k i) (gsm j j) = 0
        split_ifs with h
        --> h : k < i ∧ lab i = lab k
        --> ⊢ ip (fun a => gsm k i a - ip (gsm k i) (gsm k k) / nrm k * gsm k k a) (gsm j j) = 0
        · rw [li,this,e k j (by omega) le_rfl c (by omega)]; /-> ⊢ 0 - ip (gsm k i) (gsm k k) / nrm k * 0 = 0 -/ simp
        --> h : ¬(k < i ∧ lab i = lab k)  ⊢ ip (gsm k i) (gsm j j) = 0
        · exact this
      --> e : ∀ (i j_1 : ℕ), i < 22 → j ≤ i → j_1 < j → lab i = lab j_1 → ip (gsm j i) (gsm j_1 j_1) = 0
      --> b : j + 1 ≤ i;  c : j < j + 1
      --> ⊢ ip (if j < i ∧ lab i = lab j then fun a => gsm j i a - ip (gsm j i) (gsm j j) / nrm j * gsm j j a else gsm j i) (gsm j j) = 0
      · rw [if_pos ⟨b,l⟩,li,nn,div_mul_cancel₀ _ (ne_of_gt (F.f19 j (by omega))),sub_self]
  refine ((ipI (gsm i i) (gsm j j)).mul (√(nrm i)*√(nrm j))⁻¹).cg (fun x => by simp only [ph,lc,co,div_mul_eq_mul_div,←sum_div]; ring) ?_
  --> ⊢ (√(nrm i) * √(nrm j))⁻¹ * ip (gsm i i) (gsm j j) = if i = j then 1 else 0
  rcases lt_trichotomy i j with h|rfl|h
  --> h : i < j
  · rw [ipS,H j j i b le_rfl h l.symm]; /-> ⊢ (√(nrm i) * √(nrm j))⁻¹ * 0 = if i = j then 1 else 0 -/ simp [h.ne]
  --> b : i < 22;  l : lab i = lab i
  --> ⊢ (√(nrm i) * √(nrm i))⁻¹ * ip (gsm i i) (gsm i i) = if i = i then 1 else 0
  · have : 0<nrm i := F.f19 i a
    rw [mul_self_sqrt this.le,nn]; /-> ⊢ (nrm i)⁻¹ * nrm i = if i = i then 1 else 0 -/ simp [this.ne']
  --> h : j < i
  · rw [H i i j a le_rfl h l]; simp [h.ne']
end
noncomputable section
open MeasureTheory Real Numerics Finset
set_option maxHeartbeats 400000
def Pot (w : ℝ → ℝ → ℝ) (A B : Space) (y : ℕ → Space) := ∑ i∈range 22, (∑ j∈range i, w (chg i*chg j) ‖y i-y j‖+5*w (chg i) ‖y i-A‖+5*w (chg i) ‖y i-B‖)
lemma sIio (f : ℕ → ℝ) (i : Fin 22) : ∑ j∈range i, f j=∑ j∈Iio i, f j := by rw [←Nat.Iio_eq_range,←Fin.map_valEmbedding_Iio,sum_map]; /-> ⊢ ∑ x < i, f (Fin.valEmbedding x) = ∑ j < i, f ↑j -/ rfl
lemma partE : particles=moving 22 (fun i => mas i) (fun i => chg i) (fun i => lab i) [] nuclei := by
  unfold particles; congr 1 <;> funext i <;> fin_cases i <;> first | rfl | norm_num [mas,chg,lab]
lemma allE (f) : particles.Allowed f ↔ ∀ i j : Fin 22, i≠j → lab i=lab j → ∀ x, f (x∘Equiv.swap i j)= -f x := by simp [partE,moving]
lemma kinE (f x) : kinetic particles.mass f x=∑ i, Gk f i x/(2*mas i) := by simp only [partE,moving,kinetic,Gk,ee,sum_div]
lemma potE {A B} (h : nuclei=[(5,A),(5,B)]) (x) : particles.potential x=∑ i : Fin 22, (∑ j∈Iio i, chg i*chg j/‖x i-x j‖+5*(chg i/‖x i-A‖)+5*(chg i/‖x i-B‖))+25/‖A-B‖ := by
  simp only [partE,moving,h,nuclearRepulsion,List.map,List.sum_cons,List.sum_nil]
  --> ⊢ ∑ x_1, (∑ x_2 < x_1, chg ↑x_1 * chg ↑x_2 / ‖x x_1 - x x_2‖ + (chg ↑x_1 * 5 / ‖x x_1 - A‖ + (chg ↑x_1 * 5 / ‖x x_1 - B‖ + 0))) + (5 * 5 / ‖A - B‖ + 0 + (0 + 0)) = …
  congr 1
  --> ⊢ ∑ x_1, (∑ x_2 < x_1, chg ↑x_1 * chg ↑x_2 / ‖x x_1 - x x_2‖ + (chg ↑x_1 * 5 / ‖x x_1 - A‖ + (chg ↑x_1 * 5 / ‖x x_1 - B‖ + 0))) = ∑ i, (∑ j < i, chg ↑i * chg ↑j / ‖x i - x j‖ + 5 * (chg ↑i / ‖x i - A‖) + 5 * (chg ↑i / ‖x i - B‖))
  · exact sum_congr rfl fun _ _ => by ring
  --> ⊢ 5 * 5 / ‖A - B‖ + 0 + (0 + 0) = 25 / ‖A - B‖
  · ring
end
noncomputable section
open MeasureTheory Real Numerics Finset
set_option maxHeartbeats 400000
lemma p5D (x : ℝ) {c : ℝ} (h : 0≤c) : p5 (x*c)=p5 x*√c^5 := by
  rw [p5,p5,←mul_pow,←sqrt_mul' _ h,max_mul_of_nonneg _ _ h,zero_mul]
lemma lapL {a b r} (p : 0≤a) (h : a≤ r) (k : r≤b) : lap a b≤Lap r := sum_le_sum fun i _ => mul_le_mul_of_nonneg_left (by
  --> ⊢ 6 * ge 7 i * rexp (-ge 7 i * b ^ 2) - 4 * ge 7 i ^ 2 * b ^ 2 * rexp (-ge 7 i * a ^ 2) ≤ (6 * ge 7 i - 4 * ge 7 i ^ 2 * r ^ 2) * rexp (-ge 7 i * r ^ 2)
  have g := ge0 7 i
  --> g : 0 ≤ ge 7 i
  linarith [mul_le_mul_of_nonneg_left (exA g (p.trans h) k) g,mul_le_mul_of_nonneg_left (mul_le_mul (pow_le_pow_left₀ (p.trans h) k 2) (exA g p h) (exp_pos _).le (sq_nonneg _)) (sq_nonneg (ge 7 i))]) (gc0 ..)
lemma sci : (0.99968:ℝ)=3124/3125 := by norm_num
def YY (r t : ℝ) := (5*cap r-gs 1 r)/(3124/3125)-t*Gn r-mu
lemma farY (F : Facts) {r t : ℝ} (h : 2.797≤ r) (t0 : 0≤t) (t1 : t≤1) : YY r t≤0 := by
  have p : 0≤ r := by linarith
  obtain ⟨i,m,a,b,-,d⟩ := cell 1 n1 p
  --> i : ℕ;  m : i < n1 + 1;  a : gr 1 i ≤ r;  b : i < n1 → r ≤ gr 1 (i + 1)
  --> d : ∀ (j : ℕ), glo j 1 n1 i ≤ gs j r
  have f := (F.f11 i m).resolve_left fun k => by linarith [b k.1,k.2]
  --> f : (5 * cap (gr 1 i) - glo 1 1 n1 i) / 0.99968 - min 0 (lapf i) / 2 < mu
  have l : lapf i≤Lap r := by
    unfold lapf; split_ifs with k
    --> k : i < n1  ⊢ lap (gr 1 i) (gr 1 (i + 1)) ≤ Lap r
    · exact lapL (gr0 ..) a (b k)
    --> k : ¬i < n1  ⊢ ∑ j ∈ range (ln 7), gc 7 j * (-8 * ge 7 j * rexp (-ge 7 j * gr 1 i ^ 2 / 2)) ≤ Lap r
    refine sum_le_sum fun j _ => mul_le_mul_of_nonneg_left ?_ (gc0 ..)
    --> j : ℕ;  x✝ : j ∈ range (ln 7)
    --> ⊢ -8 * ge 7 j * rexp (-ge 7 j * gr 1 i ^ 2 / 2) ≤ (6 * ge 7 j - 4 * ge 7 j ^ 2 * r ^ 2) * rexp (-ge 7 j * r ^ 2)
    have g := ge0 7 j
    --> g : 0 ≤ ge 7 j
    have u := mul_le_mul_of_nonneg_right (add_one_le_exp (ge 7 j*r^2/2)) (exp_pos (-ge 7 j*r^2)).le
    --> u : (ge 7 j * r ^ 2 / 2 + 1) * rexp (-ge 7 j * r ^ 2) ≤ rexp (ge 7 j * r ^ 2 / 2) * rexp (-ge 7 j * r ^ 2)
    rw [←exp_add] at u
    --> u : (ge 7 j * r ^ 2 / 2 + 1) * rexp (-ge 7 j * r ^ 2) ≤ rexp (ge 7 j * r ^ 2 / 2 + -ge 7 j * r ^ 2)
    have v := u.trans (exp_le_exp.2 (show _≤ -ge 7 j*gr 1 i^2/2 by linarith [mul_le_mul_of_nonneg_left (pow_le_pow_left₀ (gr0 ..) a 2) g]))
    --> v : (ge 7 j * r ^ 2 / 2 + 1) * rexp (-ge 7 j * r ^ 2) ≤ rexp (-ge 7 j * gr 1 i ^ 2 / 2)
    linarith [mul_le_mul_of_nonneg_left v g,mul_nonneg g (exp_pos (-ge 7 j*r^2)).le]
  have u := min_le_left 0 (lapf i)
  --> u : min 0 (lapf i) ≤ 0
  have v := (min_le_right 0 (lapf i)).trans l
  --> v : min 0 (lapf i) ≤ Lap r
  have x := mul_nonneg t0 (chi0 F p).le
  --> x : 0 ≤ t * chi r
  have y := mul_le_one₀ t1 (chi0 F p).le (chi1 r)
  --> y : t * chi r ≤ 1
  rw [sci] at f
  --> f : (5 * cap (gr 1 i) - glo 1 1 n1 i) / (3124 / 3125) - min 0 (lapf i) / 2 < mu
  rw [YY,Gn,rsZ 0 h]
  --> ⊢ (5 * cap r - gs 1 r) / (3124 / 3125) - t * (cap r * 0 + chi r * Lap r / 2) - mu ≤ 0
  linarith [capA a,d 1,mul_le_mul_of_nonneg_left v x,mul_le_mul_of_nonpos_left y u]
def KK (A : Space → ℝ) (x : Space) (W : ℝ) := A x+gs 5 ‖x‖*W+gs 6 ‖x‖*p5 W
lemma wgM {a b} (h : a≤b) : wg a≤wg b := by
  unfold wg geo; gcongr; /-> ⊢ 1 ≤ 1.00185 -/ norm_num
lemma blk (F : Facts) {i W} (m : i<n0) (h : ∃ j<nW, wg j≤W ∧ W<wg (j+1)) : ∃ a b, wg a≤W ∧ W<wg b ∧ 0≤wd i a b := by
  obtain ⟨j,o,c,d⟩ := h
  --> j : ℕ;  o : j < nW;  c : wg j ≤ W;  d : W < wg (j + 1)
  replace o : j<9000 := o
  have K {a b} (h : 0≤wd i a b) (k : a≤j ∧ j+1≤b) : ∃ a b, wg a≤W ∧ W<wg b ∧ 0≤wd i a b := ⟨a,b,(wgM k.1).trans c,d.trans_le (wgM k.2),h⟩
  rcases F.f12 i m (j/125) (by omega) with h|h
  --> h : 0 ≤ wd i (125 * (j / 125)) (125 * (j / 125) + 125)
  · exact K h (by omega)
  --> h : ∀ b < 5, 0 ≤ wd i (125 * (j / 125) + 25 * b) (125 * (j / 125) + 25 * b + 25) ∨ ∀ c < 5, 0 ≤ wd i (125 * (j / 125) + 25 * b + 5 * c) (125 * (j / 125) + 25 * b + 5 * c + 5) ∨ ∀ d < 5, 0 ≤ wd i (125 * (j / 125) + 25 * b + 5 * c + d) (125 * (j / 125) + 25 * b + 5 * c + d + 1)
  rcases h (j/25%5) (by omega) with h|h
  --> h : 0 ≤ wd i (125 * (j / 125) + 25 * (j / 25 % 5)) (125 * (j / 125) + 25 * (j / 25 % 5) + 25)
  · exact K h (by omega)
  --> h : ∀ c < 5, 0 ≤ wd i (125 * (j / 125) + 25 * (j / 25 % 5) + 5 * c) (125 * (j / 125) + 25 * (j / 25 % 5) + 5 * c + 5) ∨ ∀ d < 5, 0 ≤ wd i (125 * (j / 125) + 25 * (j / 25 % 5) + 5 * c + d) (125 * (j / 125) + 25 * (j / 25 % 5) + 5 * c + d + 1)
  rcases h (j/5%5) (by omega) with h|h
  --> h : 0 ≤ wd i (125 * (j / 125) + 25 * (j / 25 % 5) + 5 * (j / 5 % 5)) (125 * (j / 125) + 25 * (j / 25 % 5) + 5 * (j / 5 % 5) + 5)
  · exact K h (by omega)
  --> h : ∀ d < 5, 0 ≤ wd i (125 * (j / 125) + 25 * (j / 25 % 5) + 5 * (j / 5 % 5) + d) (125 * (j / 125) + 25 * (j / 25 % 5) + 5 * (j / 5 % 5) + d + 1)
  exact K (h (j%5) (by omega)) (by omega)
lemma pw (F : Facts) : ∃ A, HI A aI ∧ ∀ (x y : Space) (t W N : ℝ), 2.797≤‖y‖ → cf^2≤t → t≤1 → 0≤W → W≤600000 → N≤YY ‖x‖ t+W/(3124/3125) → N/(chi ‖x‖*chi ‖y‖)^2<99999999 ∧ 2*cL*p5 (N/(chi ‖x‖*chi ‖y‖)^2)≤KK A x W+KK A y W := by
  obtain ⟨A,I,A0,AL⟩ := stepI (gr 0) (fun i => |dA i|) n0 (gr0 0) (fun i h => (F.f7 i h).le) (fun _ => abs_nonneg _)
  --> A : Space → ℝ;  I : HI A (∑ i ∈ range n0, |dA i| * (4 * π / 3 * (gr 0 (i + 1) ^ 3 - gr 0 i ^ 3)))
  --> A0 : ∀ (x : Space), 0 ≤ A x
  --> AL : ∀ (x : Space), ∀ i < n0, gr 0 i ≤ ‖x‖ → ‖x‖ < gr 0 (i + 1) → |dA i| ≤ A x
  refine ⟨A,I,fun x y t W N h t0 t1 w0 w1 n => ?_⟩
  --> x y : Space;  t W N : ℝ;  h : 2.797 ≤ ‖y‖;  t0 : cf ^ 2 ≤ t;  t1 : t ≤ 1;  w0 : 0 ≤ W
  --> w1 : W ≤ 600000;  n : N ≤ YY ‖x‖ t + W / (3124 / 3125)
  obtain ⟨f1,f2,f3,f4⟩ := F.f14
  --> f1 : wg nW > 600000;  f2 : cf > 0.9;  f3 : ge 6 0 ≤ 0
  --> f4 : 2 * cL / (cf * cf) ^ 5 * p5 (1 / 0.99968) < 2 * gc 6 0
  have c0 : 0<cf := by linarith
  have cy : cf≤chi ‖y‖ := chiM (by norm_num) h
  have x0 := chi0 F (norm_nonneg x)
  --> x0 : 0 < chi ‖x‖
  have y0 := c0.trans_le cy
  --> y0 : 0 < chi ‖y‖
  have L : 0≤cL := abs_nonneg _
  have t2 := (sq_nonneg _).trans t0
  --> t2 : 0 ≤ t
  have g (r) : gc 6 0*p5 W≤gs 6 r*p5 W := mul_le_mul_of_nonneg_right (le_trans (by simp [le_antisymm f3 (ge0 6 0)]) (single_le_sum (f:=fun i => gc 6 i*exp (-ge 6 i*r^2)) (fun i _ => mul_nonneg (gc0 ..) (exp_pos _).le) (show 0∈range (ln 6) by simp [ln]))) (p50 _)
  have K (c M : ℝ) (p : 0<c) (q : c≤chi ‖x‖) (m : N≤M) : 2*cL*p5 (N/(chi ‖x‖*chi ‖y‖)^2)≤2*cL/(c*cf)^5*p5 M := by
    trans 2*cL/(chi ‖x‖*chi ‖y‖)^5*p5 N
    --> ⊢ 2 * cL * p5 (N / (chi ‖x‖ * chi ‖y‖) ^ 2) ≤ 2 * cL / (chi ‖x‖ * chi ‖y‖) ^ 5 * p5 N
    · rw [div_eq_mul_inv,p5D _ (by positivity),sqrt_inv,sqrt_sq (by positivity)]; apply le_of_eq; /-> ⊢ 2 * cL * (p5 N * (chi ‖x‖ * chi ‖y‖)⁻¹ ^ 5) = 2 * cL / (chi ‖x‖ * chi ‖y‖) ^ 5 * p5 N -/ ring
    --> ⊢ 2 * cL / (chi ‖x‖ * chi ‖y‖) ^ 5 * p5 N ≤ 2 * cL / (c * cf) ^ 5 * p5 M
    exact mul_le_mul (by gcongr) (p5M m) (p50 _) (by positivity)
  have z (r) := mul_nonneg (gs0 5 r) w0
  --> z : ∀ (r : ℝ), 0 ≤ gs 5 r * W
  have S (k : N≤2000000) : N/(chi ‖x‖*chi ‖y‖)^2<99999999 := by
    have := pow_le_pow_left₀ (by norm_num) (mul_le_mul (chi3 F (norm_nonneg x)).le (f2.le.trans cy) (by norm_num) x0.le) 2
    --> this : (0.3 * 0.9) ^ 2 ≤ (chi ‖x‖ * chi ‖y‖) ^ 2
    rw [div_lt_iff₀ (by positivity)]; /-> ⊢ N < 99999999 * (chi ‖x‖ * chi ‖y‖) ^ 2 -/ linarith
  unfold KK
  --> ⊢ … ∧ … ≤ A x + gs 5 ‖x‖ * W + gs 6 ‖x‖ * p5 W + (A y + gs 5 ‖y‖ * W + gs 6 ‖y‖ * p5 W)
  rcases le_total 2.797 ‖x‖ with k|k
  --> k : 2.797 ≤ ‖x‖
  · have := farY F k t2 t1
    --> this : YY ‖x‖ t ≤ 0
    refine ⟨S (by linarith),(K cf (1/(3124/3125)*W) c0 (chiM (by norm_num) k) (by linarith)).trans ?_⟩
    --> ⊢ 2 * cL / (cf * cf) ^ 5 * p5 (1 / (3124 / 3125) * W) ≤ …
    rw [sci] at f4
    --> f4 : 2 * cL / (cf * cf) ^ 5 * p5 (1 / (3124 / 3125)) < 2 * gc 6 0
    rw [p5D _ w0,show √W^5=p5 W by rw [p5,max_eq_left w0]]
    --> ⊢ 2 * cL / (cf * cf) ^ 5 * (p5 (1 / (3124 / 3125)) * p5 W) ≤ …
    linarith [mul_le_mul_of_nonneg_right f4.le (p50 W),g ‖x‖,g ‖y‖,z ‖x‖,z ‖y‖,A0 x,A0 y]
  --> k : ‖x‖ ≤ 2.797
  obtain ⟨i,m,a,b⟩ := cover (gr 0) n0 ((grz 0).trans_le (norm_nonneg x)) (k.trans_lt F.f6.2.2)
  --> i : ℕ;  m : i < n0;  a : gr 0 i ≤ ‖x‖;  b : ‖x‖ < gr 0 (i + 1)
  obtain ⟨j,j2,c,d,o⟩ := blk F m <| cover wg nW (show wg 0≤W by simpa [wg,geo] using w0) (w1.trans_lt f1)
  --> j j2 : ℕ;  c : wg j ≤ W;  d : W < wg j2;  o : 0 ≤ wd i j j2
  have G : gain i≤Gn ‖x‖ := add_le_add (mnL (capA b.le) (capA a) (cap0 _).le (rsB 0 a b.le).1) (div_le_div_of_nonneg_right (mnL (chiM (gr0 ..) a) (chiM (norm_nonneg _) b.le) x0.le (lapL (gr0 ..) a b.le)) two_pos.le)
  have Y : YY ‖x‖ t≤yy i := by
    have := mnL t0 t1 t2 G
    --> this : mn (cf ^ 2) 1 (gain i) ≤ t * Gn ‖x‖
    unfold mn at this; unfold YY yy; rw [sci]; /-> this : min (cf ^ 2 * gain i) (1 * gain i) ≤ t * Gn ‖x‖  ⊢ (5 * cap ‖x‖ - gs 1 ‖x‖) / (3124 / 3125) - t * Gn ‖x‖ - mu ≤ (5 * cap (gr 0 i) - gs 1 (gr 0 (i + 1))) / (3124 / 3125) - min (cf ^ 2 * gain i) (1 * gain i) - mu -/ linarith [capA a,gsA 1 (norm_nonneg _) b.le]
  refine ⟨S (by linarith [(F.f13 i m).1]),((K _ (yy i+wg j2/0.99968) (chi0 F (gr0 0 i)) (chiM (gr0 ..) a) (by rw [sci]; linarith)).trans (sub_nonneg.1 o)).trans ?_⟩
  --> ⊢ |dA i| + yg 5 i * wg j + (yg 6 i + gc 6 0) * w5 j ≤ …
  have u (l) := gsA l (norm_nonneg _) b.le
  --> u : ∀ (l : ℕ), gs l (gr 0 (i + 1)) ≤ gs l ‖x‖
  unfold yg w5
  --> ⊢ |dA i| + gs 5 (gr 0 (i + 1)) * wg j + (gs 6 (gr 0 (i + 1)) + gc 6 0) * p5 (wg j) ≤ …
  linarith [AL x i m a b,g ‖y‖,z ‖y‖,A0 y,mul_le_mul_of_nonneg (u 5) c (gs0 ..) w0,mul_le_mul (u 6) (p5M c) (p50 _) (gs0 ..),mul_le_mul_of_nonneg_left (p5M c) (gc0 6 0)]
def WW (R : ℕ → Space) (x : Space) := ∑ i∈range 6, vv ‖x-R i‖
@[fun_prop] lemma WWC (R) : Continuous (WW R) := by unfold WW vv; /-> ⊢ Continuous fun x => ∑ i ∈ range 6, max 0 (cap ‖x - R i‖ - gs 0 ‖x - R i‖ - |par 1|) -/ fun_prop
def PE (R : ℕ → Space) := 6*par 3+2*aI+∑ i∈range 6, (5*cap ‖R i-B1‖-gs 1 ‖R i-B1‖+5*cap ‖R i-B2‖-gs 1 ‖R i-B2‖+∑ j∈range i, (cap ‖R i-R j‖-gs 0 ‖R i-R j‖))
lemma KI (F : Facts) {A} (h : HI A aI) (R) : ∃ f b, HI f b ∧ b≤PE R ∧ ∀ x, KK A (x-B1) (WW R x)+KK A (x-B2) (WW R x)≤f x := by
  have p (b) (h : b<28) := (F.f13 b (by unfold n0; omega)).2.resolve_left (by omega)
  --> p : ∀ b < 28, ge 2 b > 0 ∧ ge 4 b > 0
  choose t l I using threeI fun b h => (p b h).1
  --> t : Space → Space → Space → ℝ
  --> l : ∀ (A B C : Space), t A B C ≤ J2 ‖B - A‖ ‖B - C‖ + J2 ‖C - A‖ ‖B - C‖
  --> I : ∀ (A B C : Space), HI (fun x => gs 6 ‖x - A‖ * (gs 3 ‖x - B‖ * gs 2 ‖x - C‖ + gs 3 ‖x - C‖ * gs 2 ‖x - B‖)) (t A B C)
  have H (B) : ∃ f b, HI f b ∧ (∀ x, KK A (x-B) (WW R x)≤f x) ∧ b≤aI+∑ i∈range 6, one 5 2 ‖R i-B‖+∑ i∈range 6, (one 6 4 ‖R i-B‖+2.75*∑ j∈range i, (J2 ‖R i-B‖ ‖R i-R j‖+J2 ‖R j-B‖ ‖R i-R j‖)) := by
    refine ⟨_,_,((h.sh B).add (HI.sum (range 6) fun i _ => oneI 5 2 (fun b h => (p b h).1) B (R i))).add (HI.sum (range 6) fun i _ => (oneI 6 4 (fun b h => (p b h).2) B (R i)).add ((HI.sum (range i) fun j _ => I B (R i) (R j)).mul 2.75)),fun x => ?_,by gcongr; /-> i✝ : ℕ;  a✝¹ : i✝ ∈ range 6;  i : ℕ;  a✝ : i ∈ range i✝  ⊢ t B (R i✝) (R i) ≤ J2 ‖R i✝ - B‖ ‖R i✝ - R i‖ + J2 ‖R i - B‖ ‖R i✝ - R i‖ -/ apply l⟩
    --> x : Space
    --> ⊢ KK A (x - B) (WW R x) ≤ A (x - B) + ∑ i ∈ range 6, gs 5 ‖x - B‖ * gs 2 ‖x - R i‖ + ∑ i ∈ range 6, (gs 6 ‖x - B‖ * gs 4 ‖x - R i‖ + 2.75 * ∑ i_1 ∈ range i, gs 6 ‖x - B‖ * (gs 3 ‖x - R i‖ * gs 2 ‖x - R i_1‖ + gs 3 ‖x - R i_1‖ * gs 2 ‖x - R i‖))
    simp only [←mul_sum,mul_left_comm (2.75:ℝ),←mul_add]
    --> ⊢ KK A (x - B) (WW R x) ≤ A (x - B) + gs 5 ‖x - B‖ * ∑ i ∈ range 6, gs 2 ‖x - R i‖ + gs 6 ‖x - B‖ * ∑ i ∈ range 6, (gs 4 ‖x - R i‖ + 2.75 * ∑ i_1 ∈ range i, …)
    have v (i) := (vvM F (norm_nonneg (x-R i))).2
    --> v : ∀ (i : ℕ), √(vv ‖x - R i‖) ^ 2 ≤ gs 2 ‖x - R i‖ ∧ √(vv ‖x - R i‖) ^ 3 ≤ gs 3 ‖x - R i‖ ∧ √(vv ‖x - R i‖) ^ 5 ≤ gs 4 ‖x - R i‖
    have e : WW R x=∑ i∈range 6, √(vv ‖x-R i‖)^2 := sum_congr rfl fun _ _ => (sq_sqrt (le_max_left ..)).symm
    have m (i j) := mul_le_mul (v i).2.1 (v j).1 (sq_nonneg _) (gs0 ..)
    --> m : ∀ (i j : ℕ), √(vv ‖x - R i‖) ^ 3 * √(vv ‖x - R j‖) ^ 2 ≤ gs 3 ‖x - R i‖ * gs 2 ‖x - R j‖
    rw [e]
    --> ⊢ KK A (x - B) (∑ i ∈ range 6, √(vv ‖x - R i‖) ^ 2) ≤ …
    exact add_le_add (add_le_add le_rfl (mul_le_mul_of_nonneg_left (sum_le_sum fun i _ => (v i).1) (gs0 ..))) (mul_le_mul_of_nonneg_left ((six _ fun _ => sqrt_nonneg _).trans (sum_le_sum fun i _ => add_le_add (v i).2.2 (mul_le_mul_of_nonneg_left (sum_le_sum fun j _ => add_le_add (m i j) (m j i)) (by norm_num)))) (gs0 ..))
  obtain ⟨f,a,f1,f2,f3⟩ := H B1
  --> f : Space → ℝ;  a : ℝ;  f1 : HI f a;  f2 : ∀ (x : Space), KK A (x - B1) (WW R x) ≤ f x
  --> f3 : a ≤ aI + ∑ i ∈ range 6, one 5 2 ‖R i - B1‖ + ∑ i ∈ range 6, (one 6 4 ‖R i - B1‖ + 2.75 * ∑ j ∈ range i, (J2 ‖R i - B1‖ ‖R i - R j‖ + J2 ‖R j - B1‖ ‖R i - R j‖))
  obtain ⟨g,b,g1,g2,g3⟩ := H B2
  --> g : Space → ℝ;  b : ℝ;  g1 : HI g b;  g2 : ∀ (x : Space), KK A (x - B2) (WW R x) ≤ g x
  --> g3 : b ≤ aI + ∑ i ∈ range 6, one 5 2 ‖R i - B2‖ + ∑ i ∈ range 6, (one 6 4 ‖R i - B2‖ + 2.75 * ∑ j ∈ range i, (J2 ‖R i - B2‖ ‖R i - R j‖ + J2 ‖R j - B2‖ ‖R i - R j‖))
  refine ⟨_,_,f1.add g1,?_,fun x => add_le_add (f2 x) (g2 x)⟩
  --> ⊢ a + b ≤ PE R
  have k (x y : Space) := pairK F (norm_nonneg _) (norm_nonneg _) (norm_nonneg y) (BF x)
  --> k : ∀ (x y : Space), -par 3 ≤ J1 ‖x - B1‖ + J1 ‖x - B2‖ - 13.75 * (J2 ‖x - B1‖ ‖y‖ + J2 ‖x - B2‖ ‖y‖) + 2.5 * (cap ‖y‖ - gs 0 ‖y‖)
  have := sum_le_sum fun i (_ : i∈range 6) => sum_le_sum fun j (_ : j∈range i) => add_le_add (k (R i) (R i-R j)) (k (R j) (R i-R j))
  --> this : ∑ i ∈ range 6, ∑ i ∈ range i, (-par 3 + -par 3) ≤ ∑ i ∈ range 6, ∑ i_1 ∈ range i, (J1 ‖R i - B1‖ + J1 ‖R i - B2‖ - 13.75 * (J2 ‖R i - B1‖ ‖R i - R i_1‖ + J2 ‖R i - B2‖ ‖R i - R i_1‖) + 2.5 * (cap ‖R i - R i_1‖ - gs 0 ‖R i - R i_1‖) + (J1 ‖R i_1 - B1‖ + J1 ‖R i_1 - B2‖ - 13.75 * (J2 ‖R i_1 - B1‖ ‖R i - R i_1‖ + J2 ‖R i_1 - B2‖ ‖R i - R i_1‖) + 2.5 * (cap ‖R i - R i_1‖ - gs 0 ‖R i - R i_1‖)))
  simp only [PE,J1,sum_range_succ,sum_range_zero] at this f3 g3 ⊢
  linarith
lemma rsI (F : Facts) {g : Space → ℝ} (c : Continuous g) (B) (h : ∀ x, g x^2≤ rs 1 ‖x-B‖^2) : ∃ a≤uI, HI (fun x => g x^2) a := by
  obtain ⟨A,I,A0,AL⟩ := stepI (gr 0) (fun i => (max |rlo 1 i| |rhi 1 i|)^2) n0 (gr0 0) (fun i h => (F.f7 i h).le) (fun _ => sq_nonneg _)
  --> A : Space → ℝ
  --> I : HI A (∑ i ∈ range n0, max |rlo 1 i| |rhi 1 i| ^ 2 * (4 * π / 3 * (gr 0 (i + 1) ^ 3 - gr 0 i ^ 3)))
  --> A0 : ∀ (x : Space), 0 ≤ A x
  --> AL : ∀ (x : Space), ∀ i < n0, gr 0 i ≤ ‖x‖ → ‖x‖ < gr 0 (i + 1) → max |rlo 1 i| |rhi 1 i| ^ 2 ≤ A x
  have l (x) : rs 1 ‖x‖^2≤A x := by
    rcases le_total 2.797 ‖x‖ with k|k
    --> k : 2.797 ≤ ‖x‖
    · simpa [rsZ 1 k] using A0 x
    --> k : ‖x‖ ≤ 2.797
    obtain ⟨i,m,a,b⟩ := cover (gr 0) n0 ((grz 0).trans_le (norm_nonneg x)) (k.trans_lt F.f6.2.2)
    --> i : ℕ;  m : i < n0;  a : gr 0 i ≤ ‖x‖;  b : ‖x‖ < gr 0 (i + 1)
    rw [←sq_abs]
    --> ⊢ |rs 1 ‖x‖| ^ 2 ≤ A x
    exact (pow_le_pow_left₀ (abs_nonneg _) (abs_le_max_abs_abs (rsB 1 a b.le).1 (rsB 1 a b.le).2) 2).trans (AL x i m a b)
  have J : Integrable fun x => g x^2 := (I.sh B).1.mono' (c.pow 2).aestronglyMeasurable (.of_forall fun x => by simpa using (h x).trans (l _))
  exact ⟨_,(HI.of J).le (I.sh B) fun x => (h x).trans (l _),.of J⟩
def QQ (R) (x : Space) := (5*cap ‖x-B1‖-gs 1 ‖x-B1‖+5*cap ‖x-B2‖-gs 1 ‖x-B2‖+WW R x)/(3124/3125)-2*mu-0.0002
@[fun_prop] lemma QQC (R) : Continuous (QQ R) := by unfold QQ; /-> ⊢ Continuous fun x => (5 * cap ‖x - B1‖ - gs 1 ‖x - B1‖ + 5 * cap ‖x - B2‖ - gs 1 ‖x - B2‖ + WW R x) / (3124 / 3125) - 2 * mu - 2e-4 -/ fun_prop
def CC (R) := PE R/2+2*(uI/(4*π))
lemma good1 (F : Facts) (R) : 0≤CC R ∧ Good (QQ R) (CC R) := by
  obtain ⟨A,I,p⟩ := pw F
  --> A : Space → ℝ;  I : HI A aI
  --> p : ∀ (x y : Space) (t W N : ℝ), 2.797 ≤ ‖y‖ → cf ^ 2 ≤ t → t ≤ 1 → 0 ≤ W → W ≤ 600000 → N ≤ YY ‖x‖ t + W / (3124 / 3125) → N / (chi ‖x‖ * chi ‖y‖) ^ 2 < 99999999 ∧ 2 * cL * p5 (N / (chi ‖x‖ * chi ‖y‖) ^ 2) ≤ KK A x W + KK A y W
  obtain ⟨f,b,f1,f2,f3⟩ := KI F I R
  --> f : Space → ℝ;  b : ℝ;  f1 : HI f b;  f2 : b ≤ PE R
  --> f3 : ∀ (x : Space), KK A (x - B1) (WW R x) + KK A (x - B2) (WW R x) ≤ f x
  let U (x) := (QQ R x+0.0002-Gn ‖x-B1‖-chi ‖x-B1‖^2*Gn ‖x-B2‖)/(chi ‖x-B1‖*chi ‖x-B2‖)^2
  have c0 (x : Space) := chi0 F (norm_nonneg x)
  --> c0 : ∀ (x : Space), 0 < chi ‖x‖
  have c1 (x : Space) := sub_nonneg.1 (chiQ F (norm_nonneg x))
  --> c1 : ∀ (x : Space), chi ‖x‖ ^ 2 ≤ 1
  have gc := GnC
  --> gc : Continuous Gn
  have Uc : Continuous fun x => U x-0.0002 := (Continuous.div₀ (by fun_prop) (by fun_prop) fun x => (pow_pos (mul_pos (c0 _) (c0 _)) 2).ne').sub continuous_const
  have H (x) : U x<99999999 ∧ 2*cL*p5 (U x)≤KK A (x-B1) (WW R x)+KK A (x-B2) (WW R x) := by
    have w0 : 0≤WW R x := sum_nonneg fun _ _ => le_max_left ..
    have w1 : WW R x≤600000 := (sum_le_sum fun _ _ => vvB _).trans (by norm_num)
    have z : 0≤cf := (chi0 F (by norm_num)).le
    rcases BF x with h|h
    --> h : 2.797 ≤ ‖x - B1‖
    · simp only [U]; rw [mul_comm (chi _) (chi _),add_comm (KK ..)]
      --> ⊢ (QQ R x + 2e-4 - Gn ‖x - B1‖ - chi ‖x - B1‖ ^ 2 * Gn ‖x - B2‖) / (chi ‖x - B2‖ * chi ‖x - B1‖) ^ 2 < 99999999 ∧ 2 * cL * p5 ((QQ R x + 2e-4 - Gn ‖x - B1‖ - chi ‖x - B1‖ ^ 2 * Gn ‖x - B2‖) / (chi ‖x - B2‖ * chi ‖x - B1‖) ^ 2) ≤ KK A (x - B2) (WW R x) + KK A (x - B1) (WW R x)
      refine p _ _ (chi ‖x-B1‖^2) _ _ h (pow_le_pow_left₀ z (chiM (by norm_num) h) 2) (c1 _) w0 w1 ?_
      --> ⊢ QQ R x + 2e-4 - Gn ‖x - B1‖ - chi ‖x - B1‖ ^ 2 * Gn ‖x - B2‖ ≤ YY ‖x - B2‖ (chi ‖x - B1‖ ^ 2) + WW R x / (3124 / 3125)
      have := farY F h zero_le_one le_rfl
      --> this : YY ‖x - B1‖ 1 ≤ 0
      simp only [YY,QQ] at this ⊢; /-> this : (5 * cap ‖x - B1‖ - gs 1 ‖x - B1‖) / (3124 / 3125) - 1 * Gn ‖x - B1‖ - mu ≤ 0  ⊢ (5 * cap ‖x - B1‖ - gs 1 ‖x - B1‖ + 5 * cap ‖x - B2‖ - gs 1 ‖x - B2‖ + WW R x) / (3124 / 3125) - 2 * mu - 2e-4 + 2e-4 - Gn ‖x - B1‖ - chi ‖x - B1‖ ^ 2 * Gn ‖x - B2‖ ≤ (5 * cap ‖x - B2‖ - gs 1 ‖x - B2‖) / (3124 / 3125) - chi ‖x - B1‖ ^ 2 * Gn ‖x - B2‖ - mu + WW R x / (3124 / 3125) -/ linarith
    --> h : 2.797 ≤ ‖x - B2‖
    · refine p _ _ 1 _ _ h (pow_le_one₀ z (chi1 _)) le_rfl w0 w1 ?_
      --> ⊢ QQ R x + 2e-4 - Gn ‖x - B1‖ - chi ‖x - B1‖ ^ 2 * Gn ‖x - B2‖ ≤ YY ‖x - B1‖ 1 + WW R x / (3124 / 3125)
      have := farY F h (sq_nonneg _) (c1 (x-B1))
      --> this : YY ‖x - B2‖ (chi ‖x - B1‖ ^ 2) ≤ 0
      simp only [YY,QQ] at this ⊢; /-> this : (5 * cap ‖x - B2‖ - gs 1 ‖x - B2‖) / (3124 / 3125) - chi ‖x - B1‖ ^ 2 * Gn ‖x - B2‖ - mu ≤ 0  ⊢ (5 * cap ‖x - B1‖ - gs 1 ‖x - B1‖ + 5 * cap ‖x - B2‖ - gs 1 ‖x - B2‖ + WW R x) / (3124 / 3125) - 2 * mu - 2e-4 + 2e-4 - Gn ‖x - B1‖ - chi ‖x - B1‖ ^ 2 * Gn ‖x - B2‖ ≤ (5 * cap ‖x - B1‖ - gs 1 ‖x - B1‖) / (3124 / 3125) - 1 * Gn ‖x - B1‖ - mu + WW R x / (3124 / 3125) -/ linarith
  have k1 : Continuous fun x => rs 1 ‖x-B1‖ := by fun_prop
  have k2 : Continuous fun x => rs 1 ‖x-B2‖*chi ‖x-B1‖ := by fun_prop
  obtain ⟨a1,l1,i1⟩ := rsI F k1 B1 fun _ => le_rfl
  --> a1 : ℝ;  l1 : a1 ≤ uI;  i1 : HI (fun x => rs 1 ‖x - B1‖ ^ 2) a1
  obtain ⟨a2,l2,i2⟩ := rsI F k2 B2 fun _ => by rw [mul_pow]; /-> x✝ : Space  ⊢ rs 1 ‖x✝ - B2‖ ^ 2 * chi ‖x✝ - B1‖ ^ 2 ≤ rs 1 ‖x✝ - B2‖ ^ 2 -/ exact mul_le_of_le_one_right (sq_nonneg _) (c1 _)
  --> a2 : ℝ;  l2 : a2 ≤ uI;  i2 : HI (fun x => (rs 1 ‖x - B2‖ * chi ‖x - B1‖) ^ 2) a2
  constructor
  --> ⊢ 0 ≤ CC R
  · have u := (i1.nn fun _ => sq_nonneg _).trans l1
    --> u : 0 ≤ uI
    have v := (f1.nn fun x => le_trans (mul_nonneg (mul_nonneg two_pos.le (abs_nonneg _)) (p50 _)) ((H x).2.trans (f3 x))).trans f2
    --> v : 0 ≤ PE R
    exact add_nonneg (div_nonneg v two_pos.le) (mul_nonneg two_pos.le (div_nonneg u (by positivity)))
  --> ⊢ Good (QQ R) (CC R)
  intro Ψ m s N n P
  --> Ψ : XX 7 → Space → ℝ;  m : Measurable fun p => Ψ p.1 p.2;  s : ∀ (z : XX 7), Sm (Ψ z);  N : ℝ
  --> n : 0 ≤ N;  P : Pau Ψ N
  --> ⊢ ∃ e, ∃ b ≤ N * CC R, HI e b ∧ ∀ (z : XX 7), ∫ (x : Space), QQ R x * Ψ z x ^ 2 ≤ (∫ (x : Space), G2 (Ψ z) x) / 2 + e z
  have cs (B : Space) : ContDiff ℝ (⊤:ℕ∞) fun x => chi ‖x-B‖ := chiS.comp (contDiff_id.sub contDiff_const)
  have le (x : Space) (t : ℝ) : (chi ‖x-B2‖*(chi ‖x-B1‖*t))^2≤t^2 := by
    rw [mul_pow]; refine (mul_le_of_le_one_left (sq_nonneg _) (c1 _)).trans ?_
    --> ⊢ (chi ‖x - B1‖ * t) ^ 2 ≤ t ^ 2
    rw [mul_pow]; /-> ⊢ chi ‖x - B1‖ ^ 2 * t ^ 2 ≤ t ^ 2 -/ exact mul_le_of_le_one_left (sq_nonneg _) (c1 _)
  have P2 : Pau (fun z x => chi ‖x-B2‖*(chi ‖x-B1‖*Ψ z x)) N := fun g c a h => by
    --> g : Space → ℝ;  c : Continuous g;  a : ℝ;  h : HI (fun x => g x ^ 2) a
    --> ⊢ ∃ b ≤ N * a, HI (fun z => (∫ (y : Space), g y * (fun z x => chi ‖x - B2‖ * (chi ‖x - B1‖ * Ψ z x)) z y) ^ 2) b
    have I : Integrable fun x => (chi ‖x-B2‖*(chi ‖x-B1‖*g x))^2 := h.1.mono' (Continuous.aestronglyMeasurable (by fun_prop)) (.of_forall fun x => by rw [norm_of_nonneg (sq_nonneg _)]; /-> x : Space  ⊢ (chi ‖x - B2‖ * (chi ‖x - B1‖ * g x)) ^ 2 ≤ g x ^ 2 -/ apply le)
    obtain ⟨b,l,J⟩ := P _ (by fun_prop) _ (.of I)
    --> f1 : HI f b✝;  f2 : b✝ ≤ PE R;  l : b ≤ N * ∫ (x : Space), (chi ‖x - B2‖ * (chi ‖x - B1‖ * g x)) ^ 2
    --> J : HI (fun z => (∫ (y : Space), chi ‖y - B2‖ * (chi ‖y - B1‖ * g y) * Ψ z y) ^ 2) b
    exact ⟨b,l.trans (mul_le_mul_of_nonneg_left ((HI.of I).le h fun _ => le ..) n),J.cg (fun z => by congr 2; ext; ring) rfl⟩
  have cm (B : Space) : Measurable fun p : XX 7×Space => chi ‖p.2-B‖ := (cs B).continuous.measurable.comp (measurable_snd (α:=XX 7))
  obtain ⟨e,d,l,J,k⟩ := LTh F (fun z x => chi ‖x-B2‖*(chi ‖x-B1‖*Ψ z x)) ((cm B2).mul ((cm B1).mul m)) (fun z => ((s z).m (cs B1)).m (cs B2)) n P2 Uc (fun x => by linarith [(H x).1]) (f1.mul (1/2)) (fun x => by rw [sub_add_cancel]; /-> x : Space  ⊢ cL * p5 (U x) ≤ 1 / 2 * f x -/ linarith [(H x).2,f3 x])
  --> e : XX 7 → ℝ;  d : ℝ;  l : d ≤ N * (1 / 2 * b);  J : HI e d
  --> k : ∀ (z : XX 7), ∫ (x : Space), (U x - 2e-4) * (chi ‖x - B2‖ * (chi ‖x - B1‖ * Ψ z x)) ^ 2 ≤ (∫ (x : Space), G2 (fun x => chi ‖x - B2‖ * (chi ‖x - B1‖ * Ψ z x)) x) / 2 + e z
  obtain ⟨b1,m1,j1⟩ := P _ k1 _ i1
  --> b1 : ℝ;  m1 : b1 ≤ N * a1;  j1 : HI (fun z => (∫ (y : Space), rs 1 ‖y - B1‖ * Ψ z y) ^ 2) b1
  obtain ⟨b2,m2,j2⟩ := P _ k2 _ i2
  --> b2 : ℝ;  m2 : b2 ≤ N * a2
  --> j2 : HI (fun z => (∫ (y : Space), rs 1 ‖y - B2‖ * chi ‖y - B1‖ * Ψ z y) ^ 2) b2
  refine ⟨_,_,?_,J.add ((j1.add j2).mul (4*π)⁻¹),fun z => ?_⟩
  --> ⊢ d + (4 * π)⁻¹ * (b1 + b2) ≤ N * CC R
  · have : b1+b2≤2*N*uI := by nlinarith
    unfold CC; /-> ⊢ d + (4 * π)⁻¹ * (b1 + b2) ≤ N * (PE R / 2 + 2 * (uI / (4 * π))) -/ linear_combination l+mul_le_mul_of_nonneg_left f2 n/2+mul_le_mul_of_nonneg_left this (show 0≤(4*π)⁻¹ by positivity)
  --> z : XX 7
  --> ⊢ ∫ (x : Space), QQ R x * Ψ z x ^ 2 ≤ (∫ (x : Space), G2 (Ψ z) x) / 2 + (e z + (4 * π)⁻¹ * ((∫ (y : Space), rs 1 ‖y - B1‖ * Ψ z y) ^ 2 + (∫ (y : Space), rs 1 ‖y - B2‖ * chi ‖y - B1‖ * Ψ z y) ^ 2))
  have cs (B : Space) : ContDiff ℝ (⊤:ℕ∞) fun x => chi ‖x-B‖ := chiS.comp (contDiff_id.sub contDiff_const)
  have s1 := (s z).m (cs B1)
  --> s1 : Sm fun x => chi ‖x - B1‖ * Ψ z x
  have s2 := s1.m (cs B2)
  --> s2 : Sm fun x => chi ‖x - B2‖ * (chi ‖x - B1‖ * Ψ z x)
  have G (B : Space) : Continuous fun x => Gn ‖x-B‖ := by fun_prop
  have := (HI.of ((s z).w (QQC R))).le ((((HI.of ((s z).w (G B1))).add (.of (s1.w (G B2)))).add (.of (s2.w Uc)))) fun x => by
    --> x : Space
    --> ⊢ QQ R x * Ψ z x ^ 2 ≤ Gn ‖x - B1‖ * Ψ z x ^ 2 + Gn ‖x - B2‖ * (chi ‖x - B1‖ * Ψ z x) ^ 2 + (U x - 2e-4) * (chi ‖x - B2‖ * (chi ‖x - B1‖ * Ψ z x)) ^ 2
    have : U x*(chi ‖x-B1‖*chi ‖x-B2‖)^2=_ := div_mul_cancel₀ _ (pow_pos (mul_pos (c0 _) (c0 _)) 2).ne'
    --> this : U x * (chi ‖x - B1‖ * chi ‖x - B2‖) ^ 2 = QQ R x + 2e-4 - Gn ‖x - B1‖ - chi ‖x - B1‖ ^ 2 * Gn ‖x - B2‖
    linear_combination 0.0002*le x (Ψ z x)-Ψ z x^2*this
  --> this : ∫ (x : Space), QQ R x * Ψ z x ^ 2 ≤ ((∫ (x : Space), Gn ‖x - B1‖ * Ψ z x ^ 2) + ∫ (x : Space), Gn ‖x - B2‖ * (chi ‖x - B1‖ * Ψ z x) ^ 2) + ∫ (x : Space), (U x - 2e-4) * (chi ‖x - B2‖ * (chi ‖x - B1‖ * Ψ z x)) ^ 2
  have r := imsA F s1 B2
  --> r : (∫ (x : Space), Gn ‖x - B2‖ * (chi ‖x - B1‖ * Ψ z x) ^ 2) + (∫ (x : Space), G2 (fun x => chi ‖x - B2‖ * (chi ‖x - B1‖ * Ψ z x)) x) / 2 ≤ (∫ (x : Space), G2 (fun x => chi ‖x - B1‖ * Ψ z x) x) / 2 + (∫ (x : Space), rs 1 ‖x - B2‖ * (chi ‖x - B1‖ * Ψ z x)) ^ 2 / (4 * π)
  simp only [mul_assoc (rs _ _)]
  --> ⊢ ∫ (x : Space), QQ R x * Ψ z x ^ 2 ≤ (∫ (x : Space), G2 (Ψ z) x) / 2 + (e z + (4 * π)⁻¹ * (… + (∫ (y : Space), rs 1 ‖y - B2‖ * (chi ‖y - B1‖ * Ψ z y)) ^ 2))
  linear_combination this+k z+imsA F (s z) B1+r
end
noncomputable section
open MeasureTheory Real Numerics Finset
set_option maxHeartbeats 400000
lemma good2 (F : Facts) (R : ℕ → Space) {e : ℝ} (h : 0<e) : Good (fun x => (3124/3125)*QQ R x+0.00001*(5*((‖x-B1‖^2+e)⁻¹/4+(‖x-B2‖^2+e)⁻¹/4)+∑ i∈range 6, (‖x-R i‖^2+e)⁻¹/4)) (CC R) := by
  intro Ψ m s N n P
  --> Ψ : XX 7 → Space → ℝ;  m : Measurable fun p => Ψ p.1 p.2;  s : ∀ (z : XX 7), Sm (Ψ z);  N : ℝ
  --> n : 0 ≤ N;  P : Pau Ψ N
  --> ⊢ ∃ e_1, ∃ b ≤ N * CC R, HI e_1 b ∧ ∀ (z : XX 7), ∫ (x : Space), … x * Ψ z x ^ 2 ≤ (∫ (x : Space), G2 (Ψ z) x) / 2 + e_1 z
  obtain ⟨f,b,l,I,k⟩ := (good1 F R).2 Ψ m s N n P
  --> f : XX 7 → ℝ;  b : ℝ;  l : b ≤ N * CC R;  I : HI f b
  --> k : ∀ (z : XX 7), ∫ (x : Space), QQ R x * Ψ z x ^ 2 ≤ (∫ (x : Space), G2 (Ψ z) x) / 2 + f z
  refine ⟨_,_,by linarith [mul_nonneg n (good1 F R).1],I.mul (3124/3125),fun z => ?_⟩
  --> z : XX 7  ⊢ … ≤ (∫ (x : Space), G2 (Ψ z) x) / 2 + 3124 / 3125 * f z
  have J (B : Space) := HI.of ((s z).w (g:=fun x => (‖x-B‖^2+e)⁻¹/4) (by fun_prop (disch:=intro; /-> B x✝ : Space  ⊢ ‖x✝ - B‖ ^ 2 + e ≠ 0 -/ positivity)))
  --> J : ∀ (B : Space), HI (fun x => (‖x - B‖ ^ 2 + e)⁻¹ / 4 * Ψ z x ^ 2) (∫ (x : Space), (‖x - B‖ ^ 2 + e)⁻¹ / 4 * Ψ z x ^ 2)
  refine (HI.cg (((HI.of ((s z).w (QQC R))).mul (3124/3125)).add (((((J B1).add (J B2)).mul 5).add (HI.sum (range 6) fun i _ => J (R i))).mul 0.00001)) (fun x => by rw [←sum_mul]; ring) rfl).2.trans_le ?_
  --> ⊢ (3124 / 3125 * ∫ (x : Space), QQ R x * Ψ z x ^ 2) + 1e-5 * (5 * ((∫ (x : Space), (‖x - B1‖ ^ 2 + e)⁻¹ / 4 * Ψ z x ^ 2) + ∫ (x : Space), (‖x - B2‖ ^ 2 + e)⁻¹ / 4 * Ψ z x ^ 2) + ∑ i ∈ range 6, ∫ (x : Space), (‖x - R i‖ ^ 2 + e)⁻¹ / 4 * Ψ z x ^ 2) ≤ …
  have H := hardyA (s z) h
  --> H : ∀ (A : Space), ∫ (x : Space), (‖x - A‖ ^ 2 + e)⁻¹ / 4 * Ψ z x ^ 2 ≤ ∫ (x : Space), G2 (Ψ z) x
  simp only [sum_range_succ,sum_range_zero]
  --> ⊢ … + 1e-5 * (… + ((((((0 + ∫ (x : Space), (‖x - R 0‖ ^ 2 + e)⁻¹ / 4 * Ψ z x ^ 2) + ∫ (x : Space), (‖x - R 1‖ ^ 2 + e)⁻¹ / 4 * Ψ z x ^ 2) + ∫ (x : Space), (‖x - R 2‖ ^ 2 + e)⁻¹ / 4 * Ψ z x ^ 2) + ∫ (x : Space), (‖x - R 3‖ ^ 2 + e)⁻¹ / 4 * Ψ z x ^ 2) + ∫ (x : Space), (‖x - R 4‖ ^ 2 + e)⁻¹ / 4 * Ψ z x ^ 2) + ∫ (x : Space), (‖x - R 5‖ ^ 2 + e)⁻¹ / 4 * Ψ z x ^ 2)) ≤ …
  linarith [k z,H B1,H B2,H (R 0),H (R 1),H (R 2),H (R 3),H (R 4),H (R 5)]
def hy (e r : ℝ) := (r^2+e)⁻¹/4
def Q2 (e : ℝ) (R : ℕ → Space) (x) := (3124/3125)*QQ R x+0.00001*(5*(hy e ‖x-B1‖+hy e ‖x-B2‖)+∑ i∈range 6, hy e ‖x-R i‖)
def we (e q r : ℝ) := q*(if q<0 then (√(r^2+e))⁻¹ else cap r)
lemma reg {e r : ℝ} (h : 0<e) (p : 0≤ r) : (√(r^2+e))⁻¹≤cap r+0.00001*hy e r := by
  unfold cap hy
  --> ⊢ (√(r ^ 2 + e))⁻¹ ≤ 1 / max r 1e-5 + 1e-5 * ((r ^ 2 + e)⁻¹ / 4)
  rcases le_total r 0.00001 with k|k
  --> k : r ≤ 1e-5
  · have := sq_sqrt (show 0≤(r^2+e)⁻¹ by positivity)
    --> this : √(r ^ 2 + e)⁻¹ ^ 2 = (r ^ 2 + e)⁻¹
    rw [max_eq_right k,←sqrt_inv]; /-> ⊢ √(r ^ 2 + e)⁻¹ ≤ 1 / 1e-5 + 1e-5 * ((r ^ 2 + e)⁻¹ / 4) -/ linarith [sq_nonneg (√(r^2+e)⁻¹-200000)]
  --> k : 1e-5 ≤ r
  · rw [max_eq_left k,one_div]
    --> ⊢ (√(r ^ 2 + e))⁻¹ ≤ r⁻¹ + 1e-5 * ((r ^ 2 + e)⁻¹ / 4)
    exact le_add_of_le_of_nonneg (inv_anti₀ (by linarith) (le_sqrt_of_sq_le (by linarith))) (by positivity)
def LO := 25/5.5941-11*gs 0 0-∑ j∈range nK, oS j-96*|par 1|-0.006-16*(3124/3125)*(2*mu+0.0002)-4*(uI/(4*π))-2*aI-6*par 3
def WS (e) (n : ℕ) (y : ℕ → Space) := CC (fun k => y (16+k))-∑ i∈range 8, Q2 e (fun k => y (16+k)) (y (n+i))
lemma chE {i} (h : i<16) : chg i= -1 := by simp [chg,h]
lemma chP (i) : chg (16+i)=1 := by simp [chg]
lemma spO (g : ℝ → ℕ → ℝ) : ∑ i∈range 22, g (chg i) i=∑ i∈range 16, g (-1) i+∑ i∈range 6, g 1 (16+i) := by
  rw [sum_range_add _ 16 6]; simp only [chP,add_left_inj]
  --> ⊢ ∑ x ∈ range 16, g (chg x) x = ∑ i ∈ range 16, g (-1) i
  exact sum_congr rfl fun i h => by rw [chE (mem_range.1 h)]
lemma spP (g : ℝ → ℕ → ℕ → ℝ) : ∑ i∈range 22, ∑ j∈range i, g (chg i*chg j) i j=∑ i∈range 16, ∑ j∈range i, g 1 i j+(∑ j∈range 16, ∑ i∈range 6, g (-1) (16+i) j+∑ i∈range 6, ∑ j∈range i, g 1 (16+i) (16+j)) := by
  rw [sum_range_add _ 16 6,sum_comm (s:=range 16) (t:=range 6),←sum_add_distrib]
  --> ⊢ ∑ x ∈ range 16, ∑ j ∈ range x, g (chg x * chg j) x j + ∑ x ∈ range 6, ∑ j ∈ range (16 + x), g (chg (16 + x) * chg j) (16 + x) j = … + ∑ x ∈ range 6, (∑ x_1 ∈ range 16, g (-1) (16 + x) x_1 + ∑ j ∈ range x, g 1 (16 + x) (16 + j))
  refine congrArg₂ _ (sum_congr rfl fun i h => sum_congr rfl fun j k => ?_) (sum_congr rfl fun i _ => ?_)
  --> i : ℕ;  h : i ∈ range 16;  j : ℕ;  k : j ∈ range i  ⊢ g (chg i * chg j) i j = g 1 i j
  · rw [chE (mem_range.1 h),chE ((mem_range.1 k).trans (mem_range.1 h))]; /-> ⊢ g (-1 * -1) i j = g 1 i j -/ simp
  --> i : ℕ;  x✝ : i ∈ range 6
  --> ⊢ ∑ j ∈ range (16 + i), g (chg (16 + i) * chg j) (16 + i) j = ∑ x ∈ range 16, g (-1) (16 + i) x + ∑ j ∈ range i, g 1 (16 + i) (16 + j)
  rw [sum_range_add]; simp only [chP,one_mul,add_left_inj]
  --> ⊢ ∑ x ∈ range 16, g (chg x) (16 + i) x = ∑ x ∈ range 16, g (-1) (16 + i) x
  exact sum_congr rfl fun i h => by rw [chE (mem_range.1 h)]
lemma book (F : Facts) {e} (h : 0<e) (y) : WS e 0 y+WS e 8 y+LO≤Pot (we e) B1 B2 y+25/‖B1-B2‖ := by
  have a := ons F y
  --> a : 0 ≤ 11 * gs 0 0 + ∑ j ∈ range nK, oS j + ∑ i ∈ range 22, ∑ j ∈ range i, chg i * chg j * gs 0 ‖y i - y j‖ + ∑ i ∈ range 22, chg i * gs 1 ‖y i - B1‖ + ∑ i ∈ range 22, chg i * gs 1 ‖y i - B2‖
  have r (x : Space) := reg h (norm_nonneg x)
  --> r : ∀ (x : Space), (√(‖x‖ ^ 2 + e))⁻¹ ≤ cap ‖x‖ + 1e-5 * hy e ‖x‖
  have b := sum_le_sum fun i (_ : i∈range 16) => sum_le_sum fun j (_ : j∈range i) => (vvM F (norm_nonneg (y i-y j))).1
  --> b : ∑ i ∈ range 16, ∑ i_1 ∈ range i, gs 0 ‖y i - y i_1‖ ≤ ∑ i ∈ range 16, ∑ i_1 ∈ range i, (cap ‖y i - y i_1‖ + 5e-5)
  have c := sum_le_sum fun i (_ : i∈range 16) => sum_le_sum fun j (_ : j∈range 6) => add_le_add (r (y (16+j)-y i)) (show _≤vv ‖y (16+j)-y i‖ from le_max_right _ _)
  --> c : ∑ i ∈ range 16, ∑ i_1 ∈ range 6, ((√(‖y (16 + i_1) - y i‖ ^ 2 + e))⁻¹ + (cap ‖y (16 + i_1) - y i‖ - gs 0 ‖y (16 + i_1) - y i‖ - |par 1|)) ≤ ∑ i ∈ range 16, ∑ i_1 ∈ range 6, (cap ‖y (16 + i_1) - y i‖ + 1e-5 * hy e ‖y (16 + i_1) - y i‖ + vv ‖y (16 + i_1) - y i‖)
  have d := sum_le_sum fun i (_ : i∈range 16) => add_le_add (r (y i-B1)) (r (y i-B2))
  --> d : ∑ i ∈ range 16, ((√(‖y i - B1‖ ^ 2 + e))⁻¹ + (√(‖y i - B2‖ ^ 2 + e))⁻¹) ≤ ∑ i ∈ range 16, (cap ‖y i - B1‖ + 1e-5 * hy e ‖y i - B1‖ + (cap ‖y i - B2‖ + 1e-5 * hy e ‖y i - B2‖))
  have f : 25/5.5941≤25/‖B1-B2‖ := div_le_div_of_nonneg_left (by simp) (by linarith [BE.1]) BE.2
  have p := spP (fun q i j => we e q ‖y i-y j‖)
  --> p : ∑ i ∈ range 22, ∑ j ∈ range i, we e (chg i * chg j) ‖y i - y j‖ = ∑ i ∈ range 16, ∑ j ∈ range i, we e 1 ‖y i - y j‖ + (∑ j ∈ range 16, ∑ i ∈ range 6, we e (-1) ‖y (16 + i) - y j‖ + ∑ i ∈ range 6, ∑ j ∈ range i, we e 1 ‖y (16 + i) - y (16 + j)‖)
  have q (B) := spO (fun q i => 5*we e q ‖y i-B‖)
  --> q : ∀ (B : Space), ∑ i ∈ range 22, 5 * we e (chg i) ‖y i - B‖ = ∑ i ∈ range 16, 5 * we e (-1) ‖y i - B‖ + ∑ i ∈ range 6, 5 * we e 1 ‖y (16 + i) - B‖
  rw [spP (fun q i j => q*gs 0 ‖y i-y j‖),spO (fun q i => q*gs 1 ‖y i-B1‖),spO (fun q i => q*gs 1 ‖y i-B2‖)] at a
  --> a : 0 ≤ 11 * gs 0 0 + ∑ j ∈ range nK, oS j + (∑ i ∈ range 16, ∑ j ∈ range i, 1 * gs 0 ‖y i - y j‖ + (∑ j ∈ range 16, ∑ i ∈ range 6, -1 * gs 0 ‖y (16 + i) - y j‖ + ∑ i ∈ range 6, ∑ j ∈ range i, 1 * gs 0 ‖y (16 + i) - y (16 + j)‖)) + (∑ i ∈ range 16, -1 * gs 1 ‖y i - B1‖ + ∑ i ∈ range 6, 1 * gs 1 ‖y (16 + i) - B1‖) + (∑ i ∈ range 16, -1 * gs 1 ‖y i - B2‖ + ∑ i ∈ range 6, 1 * gs 1 ‖y (16 + i) - B2‖)
  have w : WS e 0 y+WS e 8 y=2*CC (fun k => y (16+k))-∑ i∈range 16, Q2 e (fun k => y (16+k)) (y i) := by
    rw [sum_range_add _ 8 8]; simp only [WS,zero_add]; /-> ⊢ (CC fun k => y (16 + k)) - ∑ x ∈ range 8, Q2 e (fun k => y (16 + k)) (y x) + ((CC fun k => y (16 + k)) - ∑ i ∈ range 8, Q2 e (fun k => y (16 + k)) (y (8 + i))) = (2 * CC fun k => y (16 + k)) - (∑ x ∈ range 8, Q2 e (fun k => y (16 + k)) (y x) + ∑ i ∈ range 8, Q2 e (fun k => y (16 + k)) (y (8 + i))) -/ ring
  rw [w,Pot,sum_add_distrib,sum_add_distrib,p,q,q,LO]
  generalize ∑ j∈range nK, oS j=o at *
  --> o : ℝ;  a : 0 ≤ 11 * gs 0 0 + o + … + … + …  ⊢ (long)
  have n (i k) := norm_sub_rev (y (16+k)) (y i)
  --> n : ∀ (i k : ℕ), ‖y (16 + k) - y i‖ = ‖y i - y (16 + k)‖  ⊢ (long)
  have m (i) : WW (fun k => y (16+k)) (y i)=∑ k∈range 6, vv ‖y (16+k)-y i‖ := sum_congr rfl fun k _ => by rw [n]
  have w1 (r) : we e 1 r=cap r := by norm_num [we]
  have w2 (r) : we e (-1) r= -(√(r^2+e))⁻¹ := by simp [we]
  have m2 (i) : ∑ k∈range 6, hy e ‖y i-y (16+k)‖=∑ k∈range 6, hy e ‖y (16+k)-y i‖ := sum_congr rfl fun k _ => by rw [n]
  simp only [Q2,QQ,m,m2,CC,PE,w1,w2,sum_add_distrib,sum_sub_distrib,sum_neg_distrib,←mul_sum,←sum_div,sum_const,card_range,nsmul_eq_mul,Nat.cast_ofNat] at a b c d ⊢
  --> a : 0 ≤ 11 * gs 0 0 + o + (1 * ∑ i ∈ range 16, ∑ i_1 ∈ range i, gs 0 ‖y i - y i_1‖ + (-1 * ∑ i ∈ range 16, ∑ i_1 ∈ range 6, gs 0 ‖y (16 + i_1) - y i‖ + 1 * ∑ i ∈ range 6, ∑ i_1 ∈ range i, gs 0 ‖y (16 + i) - y (16 + i_1)‖)) + (-1 * ∑ i ∈ range 16, gs 1 ‖y i - B1‖ + 1 * ∑ i ∈ range 6, gs 1 ‖y (16 + i) - B1‖) + (-1 * ∑ i ∈ range 16, gs 1 ‖y i - B2‖ + 1 * ∑ i ∈ range 6, gs 1 ‖y (16 + i) - B2‖)
  --> b : … ≤ ∑ x ∈ range 16, ∑ x_1 ∈ range x, cap ‖y x - y x_1‖ + ∑ x ∈ range 16, ↑x * 5e-5
  --> c : ∑ x ∈ range 16, ∑ x_1 ∈ range 6, (√(‖y (16 + x_1) - y x‖ ^ 2 + e))⁻¹ + (∑ x ∈ range 16, ∑ x_1 ∈ range 6, cap ‖y (16 + x_1) - y x‖ - ∑ x ∈ range 16, ∑ x_1 ∈ range 6, gs 0 ‖y (16 + x_1) - y x‖ - 6 * (16 * |par 1|)) ≤ ∑ x ∈ range 16, ∑ x_1 ∈ range 6, cap ‖y (16 + x_1) - y x‖ + 1e-5 * ∑ i ∈ range 16, ∑ i_1 ∈ range 6, hy e ‖y (16 + i_1) - y i‖ + ∑ x ∈ range 16, ∑ x_1 ∈ range 6, vv ‖y (16 + x_1) - y x‖
  --> d : ∑ x ∈ range 16, (√(‖y x - B1‖ ^ 2 + e))⁻¹ + ∑ x ∈ range 16, (√(‖y x - B2‖ ^ 2 + e))⁻¹ ≤ ∑ x ∈ range 16, cap ‖y x - B1‖ + 1e-5 * ∑ i ∈ range 16, hy e ‖y i - B1‖ + (∑ x ∈ range 16, cap ‖y x - B2‖ + 1e-5 * ∑ i ∈ range 16, hy e ‖y i - B2‖)
  --> ⊢ (long)
  linear_combination a+b+c+5*d+f
def yx (x : XX 22) (n : ℕ) := x (Fin.ofNat 22 n)
lemma potP (x) : particles.potential x=Pot (·/·) B1 B2 (yx x)+25/‖B1-B2‖ := by
  rw [potE (A:=B1) (B:=B2) rfl,Pot,sum_range]; /-> ⊢ ∑ i, (∑ j < i, chg ↑i * chg ↑j / ‖x i - x j‖ + 5 * (chg ↑i / ‖x i - B1‖) + 5 * (chg ↑i / ‖x i - B2‖)) + 25 / ‖B1 - B2‖ = ∑ i, (∑ j ∈ range ↑i, chg ↑i * chg j / ‖yx x ↑i - yx x j‖ + 5 * (chg ↑i / ‖yx x ↑i - B1‖) + 5 * (chg ↑i / ‖yx x ↑i - B2‖)) + 25 / ‖B1 - B2‖ -/ simp only [sIio,yx,Fin.ofNat_val_eq_self]
lemma PotC {e} (h : 0<e) : Continuous fun x => Pot (we e) B1 B2 (yx x)+25/‖B1-B2‖ := by
  have c (q) : Continuous (we e q) := by unfold we; /-> ⊢ Continuous fun r => q * if q < 0 then (√(r ^ 2 + e))⁻¹ else cap r -/ split_ifs <;> fun_prop (disch:=intro; /-> h✝ : q < 0  ⊢ √(x✝ ^ 2 + e) ≠ 0 -/ positivity)
  unfold Pot yx; /-> ⊢ Continuous fun x => ∑ i ∈ range 22, (∑ j ∈ range i, we e (chg i * chg j) ‖x (Fin.ofNat 22 i) - x (Fin.ofNat 22 j)‖ + 5 * we e (chg i) ‖x (Fin.ofNat 22 i) - B1‖ + 5 * we e (chg i) ‖x (Fin.ofNat 22 i) - B2‖) + 25 / ‖B1 - B2‖ -/ fun_prop
lemma low1 (F : Facts) {f} (s : particles.IsState f) {e} (h : 0<e) {g b} (I : HI g b) (l : ∀ x, kinetic particles.mass f x+(Pot (we e) B1 B2 (yx x)+25/‖B1-B2‖)*f x^2≤g x) : LO≤b := by
  have S : Sm f := ⟨s.1,s.2.1⟩
  have c : Continuous (hy e) := by unfold hy; /-> ⊢ Continuous fun r => (r ^ 2 + e)⁻¹ / 4 -/ fun_prop (disch:=intro; /-> ⊢ x✝ ^ 2 + e ≠ 0 -/ positivity)
  have H (n : ℕ) (E : Fin 8⊕Fin 14≃Fin 22) (a : ∀ i j, lab (E (.inl i))=lab (E (.inl j))) (b : ∀ i : Fin 8, E.symm (Fin.ofNat 22 (n+i))=.inl i) (d : ∀ k<6, (E.symm (Fin.ofNat 22 (16+k))).isRight) := spin S E (fun i j k => (allE f).1 s.2.2.1 _ _ (by simpa using k) (a i j)) (W:=fun x => WS e n (yx x)) (by unfold WS CC PE Q2 QQ WW vv yx; fun_prop) fun z => by
    --> I : HI g b✝;  n : ℕ;  E : Fin 8 ⊕ Fin 14 ≃ Fin 22
    --> a : ∀ (i j : Fin 8), lab ↑(E (Sum.inl i)) = lab ↑(E (Sum.inl j))
    --> b : ∀ (i : Fin 8), E.symm (Fin.ofNat 22 (n + ↑i)) = Sum.inl i
    --> d : ∀ k < 6, (E.symm (Fin.ofNat 22 (16 + k))).isRight = true;  z : XX 14
    --> ⊢ ∃ Q C, Continuous Q ∧ Good Q C ∧ ∀ (y : Fin 8 → Space), WS e n (yx fun i => Sum.elim y z (E.symm i)) = C - ∑ i, Q (y i)
    let R (k) := yx (fun i => Sum.elim 0 z (E.symm i)) (16+k)
    refine ⟨Q2 e R,CC R,by unfold Q2; fun_prop,good2 F R h,fun y => ?_⟩
    --> y : Fin 8 → Space  ⊢ WS e n (yx fun i => Sum.elim y z (E.symm i)) = CC R - ∑ i, Q2 e R (y i)
    have K (T : ℕ → Space) (k : ∀ i<6, T i=R i) : CC T=CC R ∧ ∀ x, Q2 e T x=Q2 e R x := by
      simp (disch:=omega) only [CC,PE,Q2,QQ,WW,sum_range_succ,sum_range_zero,k,implies_true,and_self]
    obtain ⟨u,v⟩ := K (fun k => yx (fun i => Sum.elim y z (E.symm i)) (16+k)) fun k m => by
      --> k : ℕ;  m : k < 6  ⊢ yx (fun i => Sum.elim y z (E.symm i)) (16 + k) = R k
      obtain ⟨j,t⟩ := Sum.isRight_iff.1 (d k m)
      --> j : Fin 14;  t : E.symm (Fin.ofNat 22 (16 + k)) = Sum.inr j
      simp only [R,yx,t,Sum.elim_inr]
    --> u : (CC fun k => yx (fun i => Sum.elim y z (E.symm i)) (16 + k)) = CC R
    --> v : ∀ (x : Space), Q2 e (fun k => yx (fun i => Sum.elim y z (E.symm i)) (16 + k)) x = Q2 e R x
    simp only [WS,u,v]; /-> ⊢ CC R - ∑ x ∈ range 8, Q2 e R (yx (fun i => Sum.elim y z (E.symm i)) (n + x)) = CC R - ∑ i, Q2 e R (y i) -/ simp only [sum_range,yx,b,Sum.elim_inl]
  --> H : ∀ (n : ℕ) (E : Fin 8 ⊕ Fin 14 ≃ Fin 22), (∀ (i j : Fin 8), lab ↑(E (Sum.inl i)) = lab ↑(E (Sum.inl j))) → (∀ (i : Fin 8), E.symm (Fin.ofNat 22 (n + ↑i)) = Sum.inl i) → (∀ k < 6, (E.symm (Fin.ofNat 22 (16 + k))).isRight = true) → ∃ b, 0 ≤ b ∧ HI (fun x => ∑ i, Gk f (E (Sum.inl i)) x / 2 + WS e n (yx x) * f x ^ 2) b
  obtain ⟨a,a0,A⟩ := H 0 finSumFinEquiv (by decide) (by decide) (by decide)
  --> a : ℝ;  a0 : 0 ≤ a
  --> A : HI (fun x => ∑ i, Gk f (finSumFinEquiv (Sum.inl i)) x / 2 + WS e 0 (yx x) * f x ^ 2) a
  obtain ⟨d,d0,D⟩ := H 8 (finSumFinEquiv.trans (Equiv.addRight (8:Fin 22))) (by decide) (by decide) (by decide)
  --> d : ℝ;  d0 : 0 ≤ d
  --> D : HI (fun x => ∑ i, Gk f ((finSumFinEquiv.trans (Equiv.addRight 8)) (Sum.inl i)) x / 2 + WS e 8 (yx x) * f x ^ 2) d
  have := ((A.add D).add (HI.mul ⟨S.s,s.2.2.2⟩ LO)).le I fun x => by
    --> x : XX 22
    --> ⊢ ∑ i, Gk f (finSumFinEquiv (Sum.inl i)) x / 2 + WS e 0 (yx x) * f x ^ 2 + (∑ i, Gk f ((finSumFinEquiv.trans (Equiv.addRight 8)) (Sum.inl i)) x / 2 + WS e 8 (yx x) * f x ^ 2) + LO * f x ^ 2 ≤ g x
    have k : ∑ i : Fin 8, Gk f (finSumFinEquiv (n:=14) (.inl i)) x/2+∑ i : Fin 8, Gk f (((finSumFinEquiv (m:=8) (n:=14)).trans (Equiv.addRight (8:Fin 22))) (.inl i)) x/2≤kinetic particles.mass f x := by
      have p (i) : 0≤Gk f i x := by unfold Gk; /-> ⊢ 0 ≤ ∑ k, (fderiv ℝ f x) (Pi.single i (ee k)) ^ 2 -/ positivity
      have u : ∀ i : Fin 8, finSumFinEquiv (n:=14) (.inl i)=(![0,1,2,3,4,5,6,7] i : Fin 22) := by decide
      have v : ∀ i : Fin 8, ((finSumFinEquiv (m:=8) (n:=14)).trans (Equiv.addRight (8:Fin 22))) (.inl i)=(![8,9,10,11,12,13,14,15] i : Fin 22) := by decide
      simp only [u,v]
      --> ⊢ ∑ x_1, Gk f (![0, 1, 2, 3, 4, 5, 6, 7] x_1) x / 2 + ∑ x_1, Gk f (![8, 9, 10, 11, 12, 13, 14, 15] x_1) x / 2 ≤ kinetic particles.mass f x
      simp [kinE,Fin.sum_univ_succ,mas]
      have p (i) : 0≤Gk f i x/(2*1836.15267) := div_nonneg (p i) (by norm_num)
      linarith [p 16,p 17,p 18,p 19,p 20,p 21]
    linarith [l x,mul_le_mul_of_nonneg_right (book F h (yx x)) (sq_nonneg (f x))]
  --> this : a + d + LO * 1 ≤ b
  linarith
lemma low (F : Facts) {f} (s : particles.IsState f) : min LO 0≤particles.energy f := by
  by_cases I : Integrable fun x => kinetic particles.mass f x+particles.potential x*f x^2
  swap
  --> I : ¬Integrable (fun x => kinetic particles.mass f x + particles.potential x * f x ^ 2) volume
  · rw [Particles.energy,integral_undef I]; /-> ⊢ min LO 0 ≤ 0 -/ simp
  --> I : Integrable (fun x => kinetic particles.mass f x + particles.potential x * f x ^ 2) volume
  have S : Sm f := ⟨s.1,s.2.1⟩
  have K : Integrable (kinetic particles.mass f) := by rw [funext (kinE f)]; /-> ⊢ Integrable (fun x => ∑ i, Gk f i x / (2 * mas ↑i)) volume -/ exact integrable_finset_sum _ fun i _ => (GkI S i).div_const _
  have p (n : ℕ) : 0<1/(n+1:ℝ) := by positivity
  have J (n) := (K.add (S.w (PotC (p n)))).sup I
  --> J : ∀ (n : ℕ), Integrable ((kinetic particles.mass f + fun x => (Pot (we (1 / (↑n + 1))) B1 B2 (yx x) + 25 / ‖B1 - B2‖) * f x ^ 2) ⊔ fun x => kinetic particles.mass f x + particles.potential x * f x ^ 2) volume
  have a : ∀ᵐ x : XX 22, ∀ i j, i≠j → x i≠x j := by
    simp only [ae_all_iff]; intro i j n
    --> i j : Fin 22;  n : i ≠ j  ⊢ ∀ᵐ (a : XX 22), a i ≠ a j
    have := Measure.addHaar_submodule (volume : Measure (XX 22)) (LinearMap.eqLocus (LinearMap.proj i : XX 22 →ₗ[ℝ] Space) (LinearMap.proj j)) fun h => by
      --> h : (LinearMap.proj i).eqLocus (LinearMap.proj j) = ⊤  ⊢ False
      have := Submodule.eq_top_iff'.1 h (Pi.single i (ee 0))
      --> this : Pi.single i (ee 0) ∈ (LinearMap.proj i).eqLocus (LinearMap.proj j)
      simp [n,ee] at this
    --> this : volume ↑((LinearMap.proj i).eqLocus (LinearMap.proj j)) = 0
    exact measure_eq_zero_iff_ae_notMem.1 this
  have b (B) : ∀ᵐ x : XX 22, ∀ i, x i≠B := ae_all_iff.2 fun i => Measure.ae_eval_ne (fun _ : Fin 22 => (volume : Measure Space)) i B
  refine (min_le_left ..).trans (ge_of_tendsto' (integral_tendsto_of_tendsto_of_antitone J I (.of_forall fun x n m l => ?_) ?_) fun n => low1 F s (p n) (.of (J n)) fun x => le_max_left ..)
  --> x : Fin 22 → Space;  n m : ℕ;  l : n ≤ m
  --> ⊢ (fun n => ((kinetic particles.mass f + fun x => (Pot (we (1 / (↑n + 1))) B1 B2 (yx x) + 25 / ‖B1 - B2‖) * f x ^ 2) ⊔ fun x => kinetic particles.mass f x + particles.potential x * f x ^ 2) x) m ≤ (fun n => ((kinetic particles.mass f + fun x => (Pot (we (1 / (↑n + 1))) B1 B2 (yx x) + 25 / ‖B1 - B2‖) * f x ^ 2) ⊔ fun x => kinetic particles.mass f x + particles.potential x * f x ^ 2) x) n
  · have w (q r) : we (1/(m+1:ℝ)) q r≤we (1/(n+1:ℝ)) q r := by
      unfold we; split_ifs with h
      --> h : q < 0  ⊢ q * (√(r ^ 2 + 1 / (↑m + 1)))⁻¹ ≤ q * (√(r ^ 2 + 1 / (↑n + 1)))⁻¹
      · exact mul_le_mul_of_nonpos_left (by gcongr) h.le
      --> h : ¬q < 0  ⊢ q * cap r ≤ q * cap r
      · rfl
    simp only [Pi.sup_apply,Pi.add_apply,Pot]; gcongr <;> apply w
  --> ⊢ ∀ᵐ (x : Fin 22 → Space), Filter.Tendsto (fun n => ((kinetic particles.mass f + fun x => (Pot (we (1 / (↑n + 1))) B1 B2 (yx x) + 25 / ‖B1 - B2‖) * f x ^ 2) ⊔ fun x => kinetic particles.mass f x + particles.potential x * f x ^ 2) x) Filter.atTop (nhds (kinetic particles.mass f x + particles.potential x * f x ^ 2))
  filter_upwards [a,b B1,b B2] with x a b c
  --> x : Fin 22 → Space;  a : ∀ (i j : Fin 22), i ≠ j → x i ≠ x j;  b : ∀ (i : Fin 22), x i ≠ B1
  --> c : ∀ (i : Fin 22), x i ≠ B2
  have w (q) (u v : Space) (h : u≠v) : Filter.Tendsto (fun n : ℕ => we (1/(n+1:ℝ)) q ‖u-v‖) .atTop (nhds (we 0 q ‖u-v‖)) ∧ we 0 q ‖u-v‖≤q/‖u-v‖ := by
    have z := norm_sub_pos_iff.2 h
    --> z : 0 < ‖u - v‖
    unfold we; split_ifs with k
    --> k : q < 0
    --> ⊢ Filter.Tendsto (fun n => q * (√(‖u - v‖ ^ 2 + 1 / (↑n + 1)))⁻¹) Filter.atTop (nhds (q * (√(‖u - v‖ ^ 2 + 0))⁻¹)) ∧ q * (√(‖u - v‖ ^ 2 + 0))⁻¹ ≤ q / ‖u - v‖
    · exact ⟨((tendsto_one_div_add_atTop_nhds_zero_nat.const_add _).sqrt.inv₀ (by positivity)).const_mul _,by simp [div_eq_mul_inv]⟩
    --> k : ¬q < 0
    --> ⊢ Filter.Tendsto (fun n => q * cap ‖u - v‖) Filter.atTop (nhds (q * cap ‖u - v‖)) ∧ q * cap ‖u - v‖ ≤ q / ‖u - v‖
    · exact ⟨tendsto_const_nhds,by rw [cap,mul_one_div]; /-> ⊢ q / max ‖u - v‖ 1e-5 ≤ q / ‖u - v‖ -/ exact div_le_div_of_nonneg_left (not_lt.1 k) z (le_max_left ..)⟩
  have d (i) (h : i∈range 22) (j) (k : j∈range i) : yx x i≠yx x j := a _ _ (by simp [Fin.ext_iff] at h k ⊢; /-> i j : ℕ;  h : i < 22;  k : j < i  ⊢ ¬i % 22 = j % 22 -/ omega)
  have T : Filter.Tendsto (fun n : ℕ => Pot (we (1/(n+1:ℝ))) B1 B2 (yx x)) .atTop (nhds (Pot (we 0) B1 B2 (yx x))) := tendsto_finset_sum _ fun i h => ((tendsto_finset_sum _ fun j k => (w _ _ _ (d i h j k)).1).add ((w _ _ _ (b _)).1.const_mul 5)).add ((w _ _ _ (c _)).1.const_mul 5)
  have L : Pot (we 0) B1 B2 (yx x)≤Pot (·/·) B1 B2 (yx x) := sum_le_sum fun i h => add_le_add_three (sum_le_sum fun j k => (w _ _ _ (d i h j k)).2) (mul_le_mul_of_nonneg_left (w _ _ _ (b _)).2 (by simp)) (mul_le_mul_of_nonneg_left (w _ _ _ (c _)).2 (by simp))
  have := (((T.add_const (25/‖B1-B2‖)).mul_const (f x^2)).const_add (kinetic particles.mass f x)).max (tendsto_const_nhds (x:=kinetic particles.mass f x+particles.potential x*f x^2))
  --> this : Filter.Tendsto (fun b => max (kinetic particles.mass f x + (Pot (we (1 / (↑b + 1))) B1 B2 (yx x) + 25 / ‖B1 - B2‖) * f x ^ 2) (kinetic particles.mass f x + particles.potential x * f x ^ 2)) Filter.atTop (nhds (max (kinetic particles.mass f x + (Pot (we 0) B1 B2 (yx x) + 25 / ‖B1 - B2‖) * f x ^ 2) (kinetic particles.mass f x + particles.potential x * f x ^ 2)))
  rwa [max_eq_right (by rw [potP]; gcongr)] at this
end
noncomputable section
open MeasureTheory Real Numerics Finset
set_option maxHeartbeats 400000
lemma prN {n} {f : Fin n → Space → ℝ} {a : Fin n → ℝ} (h : ∀ k, HI (f k) (a k)) : HI (fun x : XX n => ∏ k, f k (x k)) (∏ k, a k) :=
  ⟨Integrable.fintype_prod fun k => (h k).1,(integral_fintype_prod_volume_eq_prod f).trans (prod_congr rfl fun k _ => (h k).2)⟩
lemma pr2 {f : Fin 22 → Space → ℝ} {a : Fin 22 → ℝ} (h : ∀ k, HI (f k) (a k)) {i j} (n : j≠i) {t} (I : HI (fun p : Space×Space => ‖p.1-p.2‖⁻¹*f i p.1*f j p.2) t) : HI (fun x : XX 22 => ‖x i-x j‖⁻¹*∏ k, f k (x k)) (t*∏ k, if k=i ∨ k=j then 1 else a k) := by
  obtain ⟨j,rfl⟩ := Fin.exists_succAbove_eq n
  --> j : Fin 21;  n : i.succAbove j ≠ i
  --> I : HI (fun p => ‖p.1 - p.2‖⁻¹ * f i p.1 * f (i.succAbove j) p.2) t
  --> ⊢ HI (fun x => ‖x i - x (i.succAbove j)‖⁻¹ * ∏ k, f k (x k)) (t * ∏ k, if k = i ∨ k = i.succAbove j then 1 else a k)
  have J := prN fun k : Fin 20 => h (i.succAbove (j.succAbove k))
  --> J : HI (fun x => ∏ k, f (i.succAbove (j.succAbove k)) (x k)) (∏ k, a (i.succAbove (j.succAbove k)))
  let E : XX 22 ≃ᵐ (Space×Space)×XX 20 := ((MeasurableEquiv.piFinSuccAbove _ i).trans ((MeasurableEquiv.refl Space).prodCongr (.piFinSuccAbove (fun _ => Space) j))).trans MeasurableEquiv.prodAssoc.symm
  have m : MeasurePreserving E volume (volume.prod volume) := (volume_preserving_prodAssoc.symm _).comp (((MeasurePreserving.id volume).prod (volume_preserving_piFinSuccAbove (fun _ => Space) j)).comp (volume_preserving_piFinSuccAbove (fun _ => Space) i))
  have e (x) : E x=((x i,x (i.succAbove j)),fun k => x (i.succAbove (j.succAbove k))) := rfl
  refine HI.cg ⟨m.integrable_comp_of_integrable (I.1.mul_prod J.1),m.integral_comp' (fun z => (‖z.1.1-z.1.2‖⁻¹*f i z.1.1*f (i.succAbove j) z.1.2)*∏ k, f (i.succAbove (j.succAbove k)) (z.2 k))⟩ (fun x => ?_) (((integral_prod_mul _ _).trans (congrArg₂ (·*·) I.2 J.2)).trans ?_) <;> rw [Fin.prod_univ_succAbove _ i,Fin.prod_univ_succAbove _ j]
  --> x : XX 22
  --> ⊢ ((fun z => ‖z.1.1 - z.1.2‖⁻¹ * f i z.1.1 * f (i.succAbove j) z.1.2 * ∏ k, f (i.succAbove (j.succAbove k)) (z.2 k)) ∘ ⇑E) x = ‖x i - x (i.succAbove j)‖⁻¹ * (f i (x i) * (f (i.succAbove j) (x (i.succAbove j)) * ∏ i_1, f (i.succAbove (j.succAbove i_1)) (x (i.succAbove (j.succAbove i_1)))))
  · simp only [Function.comp,e]; /-> ⊢ ‖x i - x (i.succAbove j)‖⁻¹ * f i (x i) * … * ∏ x_1, f (i.succAbove (j.succAbove x_1)) (x (i.succAbove (j.succAbove x_1))) = ‖x i - x (i.succAbove j)‖⁻¹ * (f i (x i) * (f (i.succAbove j) (x (i.succAbove j)) * ∏ x_1, f (i.succAbove (j.succAbove x_1)) (x (i.succAbove (j.succAbove x_1))))) -/ ring
  --> ⊢ t * ∏ k, a (i.succAbove (j.succAbove k)) = t * ((if i = i ∨ i = i.succAbove j then 1 else a i) * ((if i.succAbove j = i ∨ i.succAbove j = i.succAbove j then 1 else a (i.succAbove j)) * ∏ i_1, if i.succAbove (j.succAbove i_1) = i ∨ i.succAbove (j.succAbove i_1) = i.succAbove j then 1 else a (i.succAbove (j.succAbove i_1))))
  · simp
abbrev PP := Equiv.Perm (Fin 22)
lemma GGe : ∃ s : Finset PP, ∀ σ, σ∈s ↔ ∀ i, lab (σ i)=lab i := (Set.toFinite {σ : PP | ∀ i, lab (σ i)=lab i}).exists_finset
def GG := GGe.choose
lemma GGm {σ : PP} : σ∈GG ↔ ∀ i, lab (σ i)=lab i := GGe.choose_spec σ
attribute [irreducible] GG
lemma GGs {σ : PP} (h : σ∈GG) (i j : Fin 22) : σ*Equiv.swap i j∈GG ↔ lab i=lab j := by
  simp only [GGm,Equiv.Perm.mul_apply,GGm.1 h]
  --> ⊢ (∀ (i_1 : Fin 22), lab ↑((Equiv.swap i j) i_1) = lab ↑i_1) ↔ lab ↑i = lab ↑j
  exact ⟨fun k => by simpa using k j,fun k l => by rw [Equiv.swap_apply_def]; /-> k : lab ↑i = lab ↑j;  l : Fin 22  ⊢ lab ↑(if l = i then j else if l = j then i else l) = lab ↑l -/ grind⟩
def sg (σ : PP) : ℝ := (Equiv.Perm.sign σ:ℤ)
lemma sg2 (σ) : sg σ*sg σ=1 := by unfold sg; rcases Int.units_eq_one_or (Equiv.Perm.sign σ) with h|h <;> simp [h]
lemma sgS (σ) {i j} (h : i≠j) : sg (σ*Equiv.swap i j)= -sg σ := by simp [sg,h]
def DD (f : Fin 22 → ℕ → Space → ℝ) (x : XX 22) := ∑ σ∈GG, sg σ*∏ k, f k (σ k) (x k)
def psi := DD fun _ => ph
lemma DDI {f : Fin 22 → ℕ → Space → ℝ} {w : XX 22 → ℝ} {m : PP → PP → ℝ} (h : ∀ σ∈GG, ∀ τ∈GG, HI (fun x => w x*∏ k, f k (σ k) (x k)*f k (τ k) (x k)) (m σ τ)) : HI (fun x => w x*DD f x^2) (∑ σ∈GG, ∑ τ∈GG, sg σ*sg τ*m σ τ) := by
  simp only [DD,sq,sum_mul_sum]; simp only [mul_sum]
  --> ⊢ HI (fun x => ∑ x_1 ∈ GG, ∑ i ∈ GG, w x * ((sg x_1 * ∏ k, f k (↑(x_1 k)) (x k)) * (sg i * ∏ k, f k (↑(i k)) (x k)))) …
  exact HI.sum _ fun σ a => HI.sum _ fun τ b => ((h σ a τ b).mul _).cg (fun x => by rw [prod_mul_distrib]; ring) rfl
lemma orG (F : Facts) {σ τ : PP} (a : σ∈GG) (b : τ∈GG) (k) : HI (fun x => ph (σ k) x*ph (τ k) x) (if σ k=τ k then 1 else 0) := by
  simpa only [Fin.val_inj] using orth F (σ k).2 (τ k).2 ((GGm.1 a k).trans (GGm.1 b k).symm)
lemma perm2 {σ τ : PP} (i j) (h : ∀ k, k≠i → k≠j → σ k=τ k) : τ=σ ∨ τ=σ*Equiv.swap i j := …  -- left out, as it's much like another proof
lemma sl1 (F : Facts) (i : Fin 22) {g : ℕ → Space → ℝ} {w : Space → ℝ} {m : ℕ → ℕ → ℝ} (h : ∀ a b, HI (fun x => g a x*g b x*w x) (m a b)) : HI (fun x => w (x i)*DD (fun k => if k=i then g else ph) x^2) (∑ σ∈GG, m (σ i) (σ i)) := by
  refine (DDI (m:=fun σ τ => ∏ k, if k=i then m (σ k) (τ k) else if σ k=τ k then 1 else 0) fun σ a τ b => ?_).cg (fun _ => rfl) (sum_congr rfl fun σ a => ?_)
  --> σ : PP;  a : σ ∈ GG;  τ : PP;  b : τ ∈ GG
  --> ⊢ HI (fun x => w (x i) * ∏ k, (if k = i then g else ph) (↑(σ k)) (x k) * (if k = i then g else ph) (↑(τ k)) (x k)) (∏ k, if k = i then m ↑(σ k) ↑(τ k) else if σ k = τ k then 1 else 0)
  · refine (prN (f:=fun k x => (if k=i then g else ph) (σ k) x*(if k=i then g else ph) (τ k) x*(if k=i then w x else 1)) fun k => ?_).cg (fun x => by rw [prod_mul_distrib,prod_ite_eq',if_pos (mem_univ _),mul_comm]) rfl
    --> k : Fin 22
    --> ⊢ HI (fun x => (if k = i then g else ph) (↑(σ k)) x * (if k = i then g else ph) (↑(τ k)) x * if k = i then w x else 1) (if k = i then m ↑(σ k) ↑(τ k) else if σ k = τ k then 1 else 0)
    by_cases e : k=i <;> simp only [e,if_true,if_false,mul_one]
    --> e : k = i  ⊢ HI (fun x => g (↑(σ i)) x * g (↑(τ i)) x * w x) (m ↑(σ i) ↑(τ i))
    exacts [h _ _,orG F a b k]
  --> σ : PP;  a : σ ∈ GG
  --> ⊢ (∑ τ ∈ GG, sg σ * sg τ * ∏ k, if k = i then m ↑(σ k) ↑(τ k) else if σ k = τ k then 1 else 0) = m ↑(σ i) ↑(σ i)
  rw [sum_eq_single_of_mem σ a]
  --> ⊢ (sg σ * sg σ * ∏ k, if k = i then m ↑(σ k) ↑(σ k) else if σ k = σ k then 1 else 0) = m ↑(σ i) ↑(σ i)
  · simp [sg2]
  --> ⊢ ∀ b ∈ GG, b ≠ σ → (sg σ * sg b * ∏ k, if k = i then m ↑(σ k) ↑(b k) else if σ k = b k then 1 else 0) = 0
  intro τ _ n
  --> τ : PP;  a✝ : τ ∈ GG;  n : τ ≠ σ
  --> ⊢ (sg σ * sg τ * ∏ k, if k = i then m ↑(σ k) ↑(τ k) else if σ k = τ k then 1 else 0) = 0
  obtain ⟨k,u,v⟩ : ∃ k, k≠i ∧ σ k≠τ k := by
    by_contra! h; /-> h : ∀ (k : Fin 22), k ≠ i → σ k = τ k  ⊢ False -/ exact (perm2 i i fun k u _ => h k u).elim n fun e => n (by rw [e,Equiv.swap_self]; /-> e : τ = σ * Equiv.swap i i  ⊢ σ * Equiv.refl (Fin 22) = σ -/ rfl)
  rw [prod_eq_zero (mem_univ k) (by simp [u,v]),mul_zero]
def tw (i j) := two i i j j-if lab i=lab j then two i j j i else 0
lemma sl2 (F : Facts) {i j : Fin 22} (n : j≠i) : HI (fun x => ‖x i-x j‖⁻¹*psi x^2) (∑ σ∈GG, tw (σ i) (σ j)) := by
  refine (DDI (f:=fun _ => ph) fun σ a τ b => pr2 (orG F a b) n (twoI ..)).cg (fun _ => rfl) (sum_congr rfl fun σ a => ?_)
  --> σ : PP;  a : σ ∈ GG
  --> ⊢ ∑ τ ∈ GG, sg σ * sg τ * (two ↑(σ i) ↑(τ i) ↑(σ j) ↑(τ j) * ∏ k, if k = i ∨ k = j then 1 else if σ k = τ k then 1 else 0) = tw ↑(σ i) ↑(σ j)
  have d : σ*Equiv.swap i j≠σ := by simp [n.symm]
  trans ∑ τ∈GG, ((if τ=σ then two (σ i) (σ i) (σ j) (σ j) else 0)-if τ=σ*Equiv.swap i j then two (σ i) (σ j) (σ j) (σ i) else 0)
  swap
  --> ⊢ ∑ τ ∈ GG, ((if τ = σ then two ↑(σ i) ↑(σ i) ↑(σ j) ↑(σ j) else 0) - if τ = σ * Equiv.swap i j then two ↑(σ i) ↑(σ j) ↑(σ j) ↑(σ i) else 0) = tw ↑(σ i) ↑(σ j)
  · simp only [sum_sub_distrib,sum_ite_eq',a,GGs a,tw,GGm.1 a,if_true]
  --> ⊢ … = ∑ τ ∈ GG, ((if τ = σ then two ↑(σ i) ↑(σ i) ↑(σ j) ↑(σ j) else 0) - if τ = σ * Equiv.swap i j then two ↑(σ i) ↑(σ j) ↑(σ j) ↑(σ i) else 0)
  refine sum_congr rfl fun τ _ => ?_
  --> τ : PP;  x✝ : τ ∈ GG
  --> ⊢ sg σ * sg τ * (two ↑(σ i) ↑(τ i) ↑(σ j) ↑(τ j) * ∏ k, if k = i ∨ k = j then 1 else if σ k = τ k then 1 else 0) = (if τ = σ then two ↑(σ i) ↑(σ i) ↑(σ j) ↑(σ j) else 0) - if τ = σ * Equiv.swap i j then two ↑(σ i) ↑(σ j) ↑(σ j) ↑(σ i) else 0
  by_cases u : τ=σ
  --> u : τ = σ
  · simp [u,sg2,n.symm]
  --> u : ¬τ = σ
  by_cases v : τ=σ*Equiv.swap i j
  --> v : τ = σ * Equiv.swap i j
  · rw [if_neg u,if_pos v,v,prod_eq_one fun k _ => by simp +contextual [Equiv.swap_apply_def]]
    --> ⊢ sg σ * sg (σ * Equiv.swap i j) * (two ↑(σ i) ↑((σ * Equiv.swap i j) i) ↑(σ j) ↑((σ * Equiv.swap i j) j) * 1) = 0 - two ↑(σ i) ↑(σ j) ↑(σ j) ↑(σ i)
    simp [sgS σ n.symm,sg2]
  --> v : ¬τ = σ * Equiv.swap i j
  obtain ⟨k,p,q,r⟩ : ∃ k, k≠i ∧ k≠j ∧ σ k≠τ k := by by_contra! h; /-> h : ∀ (k : Fin 22), k ≠ i → k ≠ j → σ k = τ k  ⊢ False -/ exact (perm2 i j h).elim u v
  rw [prod_eq_zero (mem_univ k) (by simp [p,q,r])]; /-> ⊢ sg σ * sg τ * (two ↑(σ i) ↑(τ i) ↑(σ j) ↑(τ j) * 0) = … -/ simp [u,v]
lemma psiS : ContDiff ℝ (⊤:ℕ∞) psi := ContDiff.sum fun σ _ => contDiff_const.mul (contDiff_prod fun k _ => by unfold ph lc; /-> ⊢ ContDiff ℝ ↑⊤ fun x => (fun x i x_1 => ∑ a ∈ range nB, co i a * bf a x_1) k (↑(σ k)) (x k) -/ fun_prop)
lemma psiA (i j : Fin 22) (n : i≠j) (l : lab i=lab j) (x) : psi (x∘Equiv.swap i j)= -psi x := by
  simp only [psi,DD,←sum_neg_distrib]
  --> ⊢ ∑ x_1 ∈ GG, sg x_1 * ∏ x_2, ph (↑(x_1 x_2)) ((x ∘ ⇑(Equiv.swap i j)) x_2) = ∑ x_1 ∈ GG, -(sg x_1 * ∏ x_2, ph (↑(x_1 x_2)) (x x_2))
  refine sum_nbij' (·*Equiv.swap i j) (·*Equiv.swap i j) (fun σ a => (GGs a i j).2 l) (fun σ a => (GGs a i j).2 l) (by simp) (by simp) fun σ _ => ?_
  --> σ : PP;  x✝ : σ ∈ GG
  --> ⊢ sg σ * ∏ x_1, ph (↑(σ x_1)) ((x ∘ ⇑(Equiv.swap i j)) x_1) = -(sg (σ * Equiv.swap i j) * ∏ x_1, ph (↑((σ * Equiv.swap i j) x_1)) (x x_1))
  rw [sgS σ n,←Equiv.prod_comp (Equiv.swap i j)]; /-> ⊢ sg σ * ∏ i_1, ph (↑(σ ((Equiv.swap i j) i_1))) ((x ∘ ⇑(Equiv.swap i j)) ((Equiv.swap i j) i_1)) = -(-sg σ * …) -/ simp
lemma psiD (i k x) : fderiv ℝ psi x (Pi.single i (ee k))=DD (fun j => if j=i then pd k else ph) x := by
  rw [←(psiS.differentiable (by simp) x).lineDeriv_eq_fderiv]
  --> ⊢ lineDeriv ℝ psi x (Pi.single i (ee k)) = DD (fun j => if j = i then pd k else ph) x
  unfold lineDeriv psi DD
  --> ⊢ deriv (fun t => ∑ σ ∈ GG, sg σ * ∏ k_1, (fun x => ph) k_1 (↑(σ k_1)) ((x + t • Pi.single i (ee k)) k_1)) 0 = ∑ σ ∈ GG, sg σ * ∏ k_1, … k_1 (↑(σ k_1)) (x k_1)
  refine (HasDerivAt.fun_sum fun σ _ => HasDerivAt.const_mul _ ?_).deriv
  --> σ : PP;  x✝ : σ ∈ GG
  --> ⊢ HasDerivAt (fun y => ∏ k_1, (fun x => ph) k_1 (↑(σ k_1)) ((x + y • Pi.single i (ee k)) k_1)) (∏ k_1, …) 0
  simpa [Fin.prod_univ_succAbove _ i] using (phD k (σ i) (x i)).mul_const (∏ j, ph (σ (i.succAbove j)) (x (i.succAbove j)))
def E0 := ∑ i∈range 22, (ok i/mas i+chg i*5*(oa 0 i+oa 1 i)+∑ j∈range i, chg i*chg j*tw i j)
lemma psiN (F : Facts) : HI (fun x => psi x^2) GG.card := by
  refine (sl1 F 0 (g:=ph) (w:=fun _ => 1) (m:=fun a b => ip (co a) (co b)) fun a b => by simpa [ph] using ipI _ _).cg (by simp [psi]) ?_
  --> ⊢ ∑ σ ∈ GG, ip (co ↑(σ 0)) (co ↑(σ 0)) = ↑(#GG)
  have e (i : Fin 22) : ip (co i) (co i)=1 := (ipI _ _).2.symm.trans ((orth F i.2 i.2 rfl).2.trans (by simp))
  simp [e]
lemma psiK (F : Facts) (i k) : HI (fun x => fderiv ℝ psi x (Pi.single i (ee k))^2) (∑ σ∈GG, pk k (σ i) (σ i)) :=
  (sl1 F i (g:=pd k) (w:=fun _ => 1) (m:=pk k) (by simpa using pdI k)).cg (by simp [psiD]) rfl
lemma psiE (F : Facts) : HI (fun x => kinetic particles.mass psi x+particles.potential x*psi x^2) ((E0+25/‖NP 0-NP 1‖)*GG.card) := by
  have N : nuclei=[(5,NP 0),(5,NP 1)] := by
    simp only [nuclei,List.cons.injEq,Prod.mk.injEq,true_and,and_true]
    --> ⊢ !₂[4e-3, 0, 2.831] = NP 0 ∧ !₂[-4e-3, 0, -2.763] = NP 1
    constructor <;> ext k <;> fin_cases k <;> norm_num [NP,nuc]
  have A (n i) : HI (fun x => ‖x i-NP n‖⁻¹*psi x^2) (∑ σ∈GG, oa n (σ i)) := (sl1 F i (g:=ph) fun a b => bil (attI n) (co a) (co b)).cg (by simp [psi]) rfl
  have K (i) : HI (Gk psi i) (∑ σ∈GG, 2*ok (σ i)) := (HI.sum univ fun k _ => psiK F i k).cg (fun _ => rfl) (by rw [sum_comm]; /-> i : Fin 22  ⊢ ∑ y ∈ GG, ∑ x, pk ↑x ↑(y i) ↑(y i) = ∑ σ ∈ GG, 2 * ok ↑(σ i) -/ simp only [pkS])
  refine ((HI.sum univ fun i _ => (((K i).mul (2*mas i)⁻¹).add (((A 0 i).add (A 1 i)).mul (chg i*5))).add (HI.sum (Iio i) fun j h => (sl2 F (mem_Iio.1 h).ne).mul (chg i*chg j))).add ((psiN F).mul (25/‖NP 0-NP 1‖))).cg (fun x => ?_) ?_
  --> x : XX 22
  --> ⊢ ∑ i, ((2 * mas ↑i)⁻¹ * Gk psi i x + chg ↑i * 5 * (‖x i - NP 0‖⁻¹ * psi x ^ 2 + ‖x i - NP 1‖⁻¹ * psi x ^ 2) + ∑ i_1 < i, chg ↑i * chg ↑i_1 * (‖x i - x i_1‖⁻¹ * psi x ^ 2)) + 25 / ‖NP 0 - NP 1‖ * psi x ^ 2 = …
  · rw [kinE,potE N,add_mul,←add_assoc,sum_mul,←sum_add_distrib]
    --> ⊢ … = ∑ x_1, (Gk psi x_1 x / (2 * mas ↑x_1) + (∑ j < x_1, chg ↑x_1 * chg ↑j / ‖x x_1 - x j‖ + 5 * (chg ↑x_1 / ‖x x_1 - NP 0‖) + 5 * (chg ↑x_1 / ‖x x_1 - NP 1‖)) * psi x ^ 2) + 25 / ‖NP 0 - NP 1‖ * psi x ^ 2
    refine congrArg (·+_) (sum_congr rfl fun i _ => ?_)
    --> i : Fin 22;  x✝ : i ∈ univ
    --> ⊢ … + … = Gk psi i x / (2 * mas ↑i) + (∑ j < i, chg ↑i * chg ↑j / ‖x i - x j‖ + 5 * (chg ↑i / ‖x i - NP 0‖) + 5 * (chg ↑i / ‖x i - NP 1‖)) * psi x ^ 2
    simp only [add_mul,sum_mul,div_eq_mul_inv,mul_assoc]; /-> ⊢ (2 * mas ↑i)⁻¹ * Gk psi i x + chg ↑i * (5 * …) + ∑ x_1 < i, chg ↑i * (chg ↑x_1 * (‖x i - x x_1‖⁻¹ * psi x ^ 2)) = Gk psi i x * (2 * mas ↑i)⁻¹ + (∑ x_1 < i, chg ↑i * (chg ↑x_1 * (‖x i - x x_1‖⁻¹ * psi x ^ 2)) + 5 * (chg ↑i * (‖x i - NP 0‖⁻¹ * psi x ^ 2)) + 5 * (chg ↑i * (‖x i - NP 1‖⁻¹ * psi x ^ 2))) -/ ring
  --> ⊢ ∑ i, ((2 * mas ↑i)⁻¹ * ∑ σ ∈ GG, 2 * ok ↑(σ i) + chg ↑i * 5 * (∑ σ ∈ GG, oa 0 ↑(σ i) + ∑ σ ∈ GG, oa 1 ↑(σ i)) + ∑ i_1 < i, chg ↑i * chg ↑i_1 * ∑ σ ∈ GG, tw ↑(σ i) ↑(σ i_1)) + 25 / ‖NP 0 - NP 1‖ * ↑(#GG) = (E0 + 25 / ‖NP 0 - NP 1‖) * ↑(#GG)
  rw [add_mul,mul_comm E0,←nsmul_eq_mul,←sum_const]; refine congrArg (·+_) ?_
  --> ⊢ … = ∑ _x ∈ GG, E0
  simp only [mul_sum,←sum_add_distrib,sum_comm (t:=GG)]
  --> ⊢ ∑ y ∈ GG, ∑ x, ((2 * mas ↑x)⁻¹ * (2 * ok ↑(y x)) + chg ↑x * 5 * (oa 0 ↑(y x) + oa 1 ↑(y x)) + ∑ x_1 < x, chg ↑x * chg ↑x_1 * tw ↑(y x) ↑(y x_1)) = ∑ _x ∈ GG, E0
  refine sum_congr rfl fun σ a => ?_
  --> σ : PP;  a : σ ∈ GG
  --> ⊢ ∑ x, ((2 * mas ↑x)⁻¹ * (2 * ok ↑(σ x)) + chg ↑x * 5 * (oa 0 ↑(σ x) + oa 1 ↑(σ x)) + ∑ x_1 < x, chg ↑x * chg ↑x_1 * tw ↑(σ x) ↑(σ x_1)) = E0
  have l (i) : (σ i:ℕ)<16 ↔ (i:ℕ)<16 := by have := GGm.1 a i; unfold lab at this; /-> this : (if ↑(σ i) < 8 then 0 else if ↑(σ i) < 16 then 1 else if ↑(σ i) < 19 then 2 else 3) = if ↑i < 8 then 0 else if ↑i < 16 then 1 else if ↑i < 19 then 2 else 3 -/ split_ifs at this <;> omega
  have c (i : Fin 22) : chg (σ i)=chg i := by simp only [chg,l]
  have m (i : Fin 22) : mas (σ i)=mas i := by simp only [mas,l]
  rw [E0,sum_range,sum_add_distrib]; conv_rhs => rw [sum_add_distrib,←Equiv.sum_comp σ]
  --> ⊢ ∑ x, ((2 * mas ↑x)⁻¹ * (2 * ok ↑(σ x)) + …) + ∑ x, … = ∑ i, (ok ↑(σ i) / mas ↑(σ i) + chg ↑(σ i) * 5 * (oa 0 ↑(σ i) + oa 1 ↑(σ i))) + ∑ x, ∑ j ∈ range ↑x, chg ↑x * chg j * tw (↑x) j
  refine congrArg₂ _ (sum_congr rfl fun i _ => by rw [c,m]; ring) ?_
  --> ⊢ ∑ x, ∑ x_1 < x, chg ↑x * chg ↑x_1 * tw ↑(σ x) ↑(σ x_1) = ∑ x, ∑ j ∈ range ↑x, chg ↑x * chg j * tw (↑x) j
  have T (f : Fin 22 → Fin 22 → ℝ) (s : ∀ i j, f i j=f j i) : ∑ i, ∑ j, f i j=∑ i, f i i+2*∑ i, ∑ j∈Iio i, f i j := by
    have e (i j) : f i j=(if j=i then f i i else 0)+((if j∈Iio i then f i j else 0)+if i∈Iio j then f j i else 0) := by simp only [mem_Iio]; /-> ⊢ f i j = (if j = i then f i i else 0) + ((if j < i then f i j else 0) + if i < j then f j i else 0) -/ grind
    rw [sum_congr rfl fun i _ => sum_congr rfl fun j _ => e i j]; simp only [sum_add_distrib]
    --> ⊢ (∑ x, ∑ x_1, if x_1 = x then f x x else 0) + ((∑ x, ∑ x_1, if x_1 ∈ Iio x then f x x_1 else 0) + ∑ x, ∑ x_1, if x ∈ Iio x_1 then f x_1 x else 0) = …
    rw [sum_comm (f:=fun i j => if i∈Iio j then f j i else 0)]
    --> ⊢ … + (… + ∑ y, ∑ x, if x ∈ Iio y then f y x else 0) = …
    simp only [sum_ite_mem,univ_inter,sum_ite_eq',mem_univ,if_true,two_mul]
  let f (i j : Fin 22) := chg i*chg j*tw i j
  have s (i j) : f i j=f j i := by simp only [f,tw]; rw [twoS i i,twoS i j,mul_comm (chg i)]; /-> ⊢ chg ↑j * chg ↑i * (two ↑j ↑j ↑i ↑i - if lab ↑i = lab ↑j then two ↑j ↑i ↑i ↑j else 0) = chg ↑j * chg ↑i * (two ↑j ↑j ↑i ↑i - if lab ↑j = lab ↑i then two ↑j ↑i ↑i ↑j else 0) -/ simp only [eq_comm]
  have u := T f s
  --> u : ∑ i, ∑ j, f i j = ∑ i, f i i + 2 * ∑ i, ∑ j < i, f i j
  have v := T (fun i j => f (σ i) (σ j)) fun _ _ => s ..
  --> v : ∑ i, ∑ j, f (σ i) (σ j) = ∑ i, f (σ i) (σ i) + 2 * ∑ i, ∑ j < i, f (σ i) (σ j)
  simp only [fun i => Equiv.sum_comp σ (f i),Equiv.sum_comp σ fun i => ∑ j, f i j,Equiv.sum_comp σ fun i => f i i] at v
  --> v : ∑ i, ∑ j, f i j = ∑ i, f i i + 2 * ∑ i, ∑ j < i, f (σ i) (σ j)
  simp only [f,c,sIio] at u v ⊢; /-> u : ∑ x, ∑ x_1, chg ↑x * chg ↑x_1 * tw ↑x ↑x_1 = ∑ x, chg ↑x * chg ↑x * tw ↑x ↑x + 2 * ∑ x, ∑ x_1 < x, chg ↑x * chg ↑x_1 * tw ↑x ↑x_1;  v : ∑ x, ∑ x_1, chg ↑x * chg ↑x_1 * tw ↑x ↑x_1 = ∑ x, chg ↑x * chg ↑x * tw ↑x ↑x + 2 * ∑ x, ∑ x_1 < x, chg ↑x * chg ↑x_1 * tw ↑(σ x) ↑(σ x_1)  ⊢ ∑ x, ∑ x_1 < x, chg ↑x * chg ↑x_1 * tw ↑(σ x) ↑(σ x_1) = ∑ x, ∑ j < x, chg ↑x * chg ↑j * tw ↑x ↑j -/ linarith
lemma cutoff {f : XX 22 → ℝ} (s : ContDiff ℝ (⊤:ℕ∞) f) (an : particles.Allowed f) {N E b : ℝ} (n : 0<N) (l : E<b) (I : HI (fun x => f x^2) N) (K : ∀ i k, Integrable fun x => fderiv ℝ f x (Pi.single i (ee k))^2) (J : HI (fun x => kinetic particles.mass f x+particles.potential x*f x^2) (E*N)) : ∃ g, particles.IsState g ∧ particles.energy g<b := by
  obtain ⟨c,S,c0,cs⟩ : ∃ c : XX 22 → ℝ, Sm c ∧ c 0=1 ∧ ∀ (σ : PP) x, c (x∘σ)=c x := by
    let u : ContDiffBump (0:Space) := ⟨1,2,one_pos,one_lt_two⟩
    refine ⟨fun x => ∏ i, u (x i),⟨contDiff_prod fun i _ => u.contDiff.comp (by fun_prop),.intro (isCompact_univ_pi fun _ => u.hasCompactSupport) fun x h => ?_⟩,prod_eq_one fun _ _ => u.one_of_mem_closedBall (by simp [u]),fun σ x => Equiv.prod_comp σ fun i => u (x i)⟩
    --> x : XX 22;  h : x ∉ Set.univ.pi fun x => tsupport ↑u  ⊢ ∏ i, ↑u (x i) = 0
    obtain ⟨i,h⟩ := not_forall.1 (mt Set.mem_univ_pi.2 h)
    --> i : Fin 22;  h : x i ∉ tsupport ↑u
    exact prod_eq_zero (mem_univ i) (image_eq_zero_of_notMem_tsupport h)
  have C {u g : XX 22 → ℝ} (a : Sm u) (h : Integrable g) : ∃ A : ℝ → ℝ, Continuous A ∧ A 0=u 0*(∫ x, g x) ∧ ∀ t : ℝ, HI (fun x => u (t•x)*g x) (A t) := by
    obtain ⟨M,m⟩ := a.c.bounded_above_of_compact_support a.2
    --> M : ℝ;  m : ∀ (x : XX 22), ‖u x‖ ≤ M
    have := a.c
    --> this : Continuous u
    have i (t : ℝ) : Integrable fun x => u (t•x)*g x := h.bdd_mul (Continuous.aestronglyMeasurable (by fun_prop)) (.of_forall fun _ => m _)
    exact ⟨fun t => ∫ x, u (t•x)*g x,continuous_of_dominated (fun t => (i t).1) (fun t => .of_forall fun x => by rw [norm_mul]; exact mul_le_mul_of_nonneg_right (m _) (norm_nonneg _)) (h.norm.const_mul M) (.of_forall fun x => by fun_prop),by simp [integral_const_mul],fun t => .of (i t)⟩
  have X (i k) : Integrable fun x => f x*fderiv ℝ f x (Pi.single i (ee k)) := ((memLp_two_iff_integrable_sq s.continuous.aestronglyMeasurable).2 I.1).integrable_mul ((memLp_two_iff_integrable_sq (measurable_fderiv_apply_const ℝ f _).aestronglyMeasurable).2 (K i k))
  obtain ⟨A,a1,a2,a3⟩ := C (S.m S.1) I.1
  --> A : ℝ → ℝ;  a1 : Continuous A;  a2 : A 0 = c 0 * c 0 * ∫ (x : XX 22), f x ^ 2
  --> a3 : ∀ (t : ℝ), HI (fun x => c (t • x) * c (t • x) * f x ^ 2) (A t)
  obtain ⟨B,b1,b2,b3⟩ := C (S.m S.1) J.1
  --> B : ℝ → ℝ;  b1 : Continuous B
  --> b2 : B 0 = c 0 * c 0 * ∫ (x : XX 22), kinetic particles.mass f x + particles.potential x * f x ^ 2
  --> b3 : ∀ (t : ℝ), HI (fun x => c (t • x) * c (t • x) * (kinetic particles.mass f x + particles.potential x * f x ^ 2)) (B t)
  choose P p1 _ p3 using fun i k => C ((S.d (Pi.single i (ee k))).m S.1) (X i k)
  --> P : Fin 22 → Fin 3 → ℝ → ℝ;  p1 : ∀ (i : Fin 22) (k : Fin 3), Continuous (P i k)
  --> h✝ : ∀ (i : Fin 22) (k : Fin 3), P i k 0 = c 0 * (fderiv ℝ c 0) (Pi.single i (ee k)) * ∫ (x : XX 22), f x * (fderiv ℝ f x) (Pi.single i (ee k))
  --> p3 : ∀ (i : Fin 22) (k : Fin 3) (t : ℝ), HI (fun x => c (t • x) * (fderiv ℝ c (t • x)) (Pi.single i (ee k)) * (f x * (fderiv ℝ f x) (Pi.single i (ee k)))) (P i k t)
  choose Q q1 _ q3 using fun i k => C ((S.d (Pi.single i (ee k))).m (S.d (Pi.single i (ee k))).1) I.1
  --> Q : Fin 22 → Fin 3 → ℝ → ℝ;  q1 : ∀ (i : Fin 22) (k : Fin 3), Continuous (Q i k)
  --> h✝ : ∀ (i : Fin 22) (k : Fin 3), Q i k 0 = (fderiv ℝ c 0) (Pi.single i (ee k)) * (fderiv ℝ c 0) (Pi.single i (ee k)) * ∫ (x : XX 22), f x ^ 2
  --> q3 : ∀ (i : Fin 22) (k : Fin 3) (t : ℝ), HI (fun x => (fderiv ℝ c (t • x)) (Pi.single i (ee k)) * (fderiv ℝ c (t • x)) (Pi.single i (ee k)) * f x ^ 2) (Q i k t)
  simp only [c0,one_mul,I.2,J.2] at a2 b2
  --> a2 : A 0 = N;  b2 : B 0 = E * N
  have e1 : ∀ᶠ t in nhds 0, 0<A t := continuousAt_const.eventually_lt a1.continuousAt (by rwa [a2])
  have e2 : ∀ᶠ t in nhds 0, B t+∑ i, ∑ k, (2*particles.mass i)⁻¹*(2*t*P i k t+t^2*Q i k t)<b*A t := ContinuousAt.eventually_lt (Continuous.continuousAt (by fun_prop)) (by fun_prop) (by simpa [a2,b2] using mul_lt_mul_of_pos_right l n)
  obtain ⟨t,t0,u,v⟩ := (e1.and e2).exists_gt
  --> t : ℝ;  t0 : 0 < t;  u : 0 < A t
  --> v : B t + ∑ i, ∑ k, (2 * particles.mass i)⁻¹ * (2 * t * P i k t + t ^ 2 * Q i k t) < b * A t
  obtain ⟨r,R⟩ : ∃ r : ℝ, r^2=(A t)⁻¹ := ⟨_,sq_sqrt (by positivity)⟩
  have c1 := S.1
  --> c1 : ContDiff ℝ (↑⊤) c
  refine ⟨fun x => r*(c (t•x)*f x),⟨by fun_prop,(S.2.comp_smul t0.ne').mul_right.mul_left,(allE _).2 fun i j n l x => ?_,(((a3 t).mul (r^2)).cg (fun x => by ring) (by rw [R]; field_simp)).2⟩,?_⟩
  --> i j : Fin 22;  n : i ≠ j;  l : lab ↑i = lab ↑j;  x : Fin 22 → Space
  --> ⊢ r * (c (t • x ∘ ⇑(Equiv.swap i j)) * f (x ∘ ⇑(Equiv.swap i j))) = -(r * (c (t • x) * f x))
  · rw [(allE _).1 an i j n l,show c (t•x∘Equiv.swap i j)=c (t•x) from cs _ (t•x)]; /-> ⊢ r * (c (t • x) * -f x) = -(r * (c (t • x) * f x)) -/ ring
  --> ⊢ (particles.energy fun x => r * (c (t • x) * f x)) < b
  have d (x v) : fderiv ℝ (fun x => r*(c (t•x)*f x)) x v=r*(c (t•x)*fderiv ℝ f x v+f x*(t*fderiv ℝ c (t•x) v)) := by
    have : HasFDerivAt (fun x => r*(c (t•x)*f x)) _ x := (((S.df _).hasFDerivAt.comp x ((hasFDerivAt_id x).const_smul t)).mul (s.differentiable (by simp) x).hasFDerivAt).const_mul r
    --> this : HasFDerivAt (fun x => r * (c (t • x) * f x)) (r • ((c ∘ (t • id)) x • fderiv ℝ f x + f x • fderiv ℝ c ((t • id) x) ∘SL (t • ContinuousLinearMap.id ℝ (XX 22)))) x
    rw [this.fderiv]; /-> ⊢ (r • ((c ∘ (t • id)) x • fderiv ℝ f x + f x • fderiv ℝ c ((t • id) x) ∘SL (t • ContinuousLinearMap.id ℝ (XX 22)))) v = … -/ simp [mul_add]
  refine ((((b3 t).add (HI.sum univ fun i _ => HI.sum univ fun k _ => (((p3 i k t).mul (2*t)).add ((q3 i k t).mul (t^2))).mul (2*particles.mass i)⁻¹)).mul (r^2)).cg (fun x => ?_) rfl).2.trans_lt (by rwa [R,inv_mul_lt_iff₀' u])
  --> x : XX 22  ⊢ (long)
  rw [mul_add (c _*c _),add_right_comm,mul_add]
  refine congrArg₂ _ ?_ (by ring)
  --> ⊢ r ^ 2 * (c (t • x) * c (t • x) * kinetic particles.mass f x + ∑ i, ∑ i_1, (2 * particles.mass i)⁻¹ * (2 * t * (c (t • x) * (fderiv ℝ c (t • x)) (Pi.single i (ee i_1)) * (f x * (fderiv ℝ f x) (Pi.single i (ee i_1)))) + t ^ 2 * ((fderiv ℝ c (t • x)) (Pi.single i (ee i_1)) * (fderiv ℝ c (t • x)) (Pi.single i (ee i_1)) * f x ^ 2))) = kinetic particles.mass (fun x => r * (c (t • x) * f x)) x
  simp only [kinetic,d,mul_sum,←sum_add_distrib]
  exact sum_congr rfl fun _ _ => sum_congr rfl fun _ _ => by first | ring1 | (simp only [ee]; ring)
lemma upp (F : Facts) {b} (h : E0+25/5.594<b) : ∃ g, particles.IsState g ∧ particles.energy g<b := by
  refine cutoff psiS ((allE _).2 psiA) (Nat.cast_pos.2 (card_pos.2 ⟨1,GGm.2 fun _ => rfl⟩)) (lt_of_le_of_lt ?_ h) (psiN F) (fun i k => (psiK F i k).1) (psiE F)
  --> ⊢ E0 + 25 / ‖NP 0 - NP 1‖ ≤ E0 + 25 / 5.594
  gcongr
  --> ⊢ 5.594 ≤ ‖NP 0 - NP 1‖
  apply le_of_sq_le_sq _ (norm_nonneg _)
  --> ⊢ 5.594 ^ 2 ≤ ‖NP 0 - NP 1‖ ^ 2
  rw [nsq]; simp [Fin.sum_univ_three,NP,nuc]; /-> ⊢ 5.594 ^ 2 ≤ (4e-3 + 4e-3) ^ 2 + (2.831 + 2.763) ^ 2 -/ norm_num
end
lemma cjjE (i j) : Numerics.cjj i j=Numerics.two i i j j := by simp only [Numerics.cjj,Numerics.tj,Numerics.two]
theorem main : Facts → Claim (-99.8855) ∧ ¬Claim (-52.5343) := by
  intro F
  --> F : Facts
  obtain ⟨g,s,u⟩ := upp F (b:=-52.5343) (by have h := Numerics.Facts.f20 F; simp only [cjjE] at h; /-> h : ∑ x ∈ Finset.range 22, (Numerics.ok x / Numerics.mas x + Numerics.chg x * 5 * (Numerics.oa 0 x + Numerics.oa 1 x) + ∑ x_1 ∈ Finset.range x, Numerics.chg x * Numerics.chg x_1 * (Numerics.two x x x_1 x_1 - if Numerics.lab x = Numerics.lab x_1 then Numerics.two x x_1 x_1 x else 0)) + 25 / 5.594 < -52.5343  ⊢ E0 + 25 / 5.594 < -52.5343 -/ exact h)
  --> g : (Fin 22 → Space) → ℝ;  s : particles.IsState g;  u : particles.energy g < -52.5343
  have l : -99.8855<LO := by rw [LO,←sci]; /-> ⊢ -99.8855 < 25 / 5.5941 - 11 * Numerics.gs 0 0 - ∑ j ∈ Finset.range Numerics.nK, Numerics.oS j - 96 * |Numerics.par 1| - 6e-3 - 16 * 0.99968 * (2 * Numerics.mu + 2e-4) - 4 * (Numerics.uI / (4 * Real.pi)) - 2 * Numerics.aI - 6 * Numerics.par 3 -/ exact Numerics.Facts.f18 F
  have B : ∀ e∈particles.energy '' {ψ | particles.IsState ψ}, (-99.8855:ℝ)≤e := by
    rintro _ ⟨f,h,rfl⟩
    --> f : (Fin 22 → Space) → ℝ;  h : f ∈ {ψ | particles.IsState ψ}  ⊢ -99.8855 ≤ particles.energy f
    exact (le_min l.le (by norm_num)).trans (low F h)
  exact ⟨le_csInf ⟨_,g,s,rfl⟩ B,not_le.2 ((csInf_le ⟨_,B⟩ ⟨g,s,rfl⟩).trans_lt u)⟩
```
